# Nuclear pasta in a neutron star's crust: bounds proved in Lean

## Problem

I want a rigorous lower bound on the energy per volume of nuclear pasta, the matter at the bottom of a neutron star's crust, in the liquid-drop model. Nuclear matter of unit charge density and unit surface tension fills half of a cube, in any shape, and a uniform background of electrons makes the cube neutral. The energy is the area of the matter's surface plus the Coulomb energy ½∬ q(r) q(s)/|r − s| of the net charge density q, which is 1/2 in the matter and −1/2 in the rest of the cube. I want the limit of a large cube. The same energy describes the patterns in melts of diblock copolymers. The known value is that of evenly spaced flat slabs ("lasagna"), 3(π/96)^(1/3) = 0.959579. Reggiani has proved that they are the best shape at this filling (arXiv:2610.08485), but you may not assume so.

## Result

The exact value is 0.959579146338756503312410163123347749871238433842077841965165435365966389977064… The proved lower and upper bounds agree to 998999 decimal places. The bounds differ by 1.0e-999000 of the upper one. The known value quoted above is only approximate.

## The claim in Lean 4

```lean
import Mathlib

open MeasureTheory

abbrev Space := EuclideanSpace ℝ (Fin 3)

/-- The share of the volume that nuclear matter fills. -/
noncomputable def filling : ℝ := 0.5

def cube (L : ℝ) : Set Space := {r | ∀ k, r k ∈ Set.Icc 0 L}

/-- The surface of `Ω` has an area of at most `A`, in De Giorgi's sense: no vector field of length
at most 1 has a greater flux out of `Ω`. -/
def AreaAtMost (Ω : Set Space) (A : ℝ) : Prop :=
  ∀ v : Space → Space, ContDiff ℝ 1 v → (∀ r, ‖v r‖ ≤ 1) →
    (∫ r in Ω, ∑ k, fderiv ℝ v r (EuclideanSpace.single k 1) k) ≤ A

/-- The net charge density in the cube, if nuclear matter fills `Ω`. -/
noncomputable def charge (Ω : Set Space) (r : Space) : ℝ := Ω.indicator 1 r - filling

noncomputable def coulomb (L : ℝ) (Ω : Set Space) : ℝ :=
  (∫ r in cube L, ∫ s in cube L, charge Ω r * charge Ω s / ‖r - s‖) / 2

/-- In every large enough cube, every shape's energy per volume of the cube is at least `bound`. -/
def Claim (bound : ℝ) : Prop :=
  ∀ᶠ L : ℝ in Filter.atTop, ∀ Ω ⊆ cube L, MeasurableSet Ω → volume.real Ω = filling * L ^ 3 →
    ∀ A, AreaAtMost Ω A → L ^ 3 * bound ≤ A + coulomb L Ω
```

No numerical facts are assumed, so `Facts` below is just `True`.

## Proof

Comments that start with `-->` or `/->` are Lean's own output: what is new in the first goal and its hypotheses before the next tactic, apart from very long entries. In them, … is a subterm that hasn't changed since that goal or hypothesis was last shown.

```lean
open Set Real Filter Topology
noncomputable section

/-! Polar coordinates, and Archimedes' hat-box theorem. -/
abbrev S2 := Metric.sphere (0 : Space) 1
abbrev sph : Measure S2 := (volume : Measure Space).toSphere

lemma sphInt {E} [NormedAddCommGroup E] {g : S2 → E} (h : Continuous g) : Integrable g sph :=
  h.integrable_of_hasCompactSupport (.of_compactSpace _)

@[fun_prop] lemma sphCont {X} [MetricSpace X] [LocallyCompactSpace X] {g : X → S2 → ℝ}
    (h : Continuous fun p : X × S2 => g p.1 p.2) : Continuous fun x => ∫ w, g x w ∂sph := by
  simpa using continuous_parametric_integral_of_continuous (μ := sph) (f := g) h isCompact_univ

lemma sphMass : sph.real univ = 4 * π := by
  rw [Measure.toSphere_real_apply_univ, measureReal_def, EuclideanSpace.volume_ball_fin_three]
  simp
  rw [ENNReal.toReal_ofReal (by positivity)]; ring

lemma polar {F : Space → ℝ} (h : Integrable F) :
    ∫ z, F z = ∫ r in Ioi (0:ℝ), r ^ 2 * ∫ w, F (r • w.1) ∂sph := …  -- left out, as it's proved elsewhere

lemma ballSlice {g : ℝ → ℝ} (hg : Continuous g) {e : Space} (he : ‖e‖ = 1) {R : ℝ} (hR : 0 < R) :
    ∫ z in Metric.closedBall (0 : Space) R, g (inner ℝ z e) =
      ∫ t in -R..R, π * (R ^ 2 - t ^ 2) * g t := by
  obtain ⟨b, hb⟩ := Orthonormal.exists_orthonormalBasis_extension_of_card_eq (𝕜 := ℝ) (ι := Fin 3)
    (v := fun _ => e) (s := {0}) (by simp) (by simp [he])
  --> b : OrthonormalBasis (Fin 3) ℝ Space;  hb : ∀ i ∈ {0}, b i = e
  let T : ℝ × EuclideanSpace ℝ (Fin 2) ≃ᵐ Space :=
    ((MeasurableEquiv.refl ℝ).prodCongr (MeasurableEquiv.toLp 2 _).symm).trans <|
    (MeasurableEquiv.piFinSuccAbove (fun _ => ℝ) 0).symm.trans <|
    (MeasurableEquiv.toLp 2 _).trans b.measurableEquiv.symm
  have m : MeasurePreserving T := ((b.measurePreserving_repr_symm.comp
    (PiLp.volume_preserving_toLp _)).comp (volume_preserving_piFinSuccAbove (fun _ => ℝ) 0).symm).comp
    ((MeasurePreserving.id volume).prod (PiLp.volume_preserving_ofLp _))
  have t (p) : T p = b.repr.symm (.toLp 2 (Fin.insertNth 0 p.1 p.2.ofLp)) := rfl
  have t1 (p) : inner ℝ (T p) e = p.1 := by
    rw [← hb 0 rfl, real_inner_comm, ← b.repr_apply_apply, t]; /-> ⊢ (b.repr (b.repr.symm (WithLp.toLp 2 (Fin.insertNth 0 p.1 p.2.ofLp)))).ofLp 0 = p.1 -/ simp
  have t2 (p) : ‖T p‖ ≤ R ↔ ‖p.2‖ ^ 2 ≤ R ^ 2 - p.1 ^ 2 := by
    rw [← sq_le_sq₀ (norm_nonneg _) hR.le, t, b.repr.symm.norm_map, le_sub_iff_add_le']
    --> ⊢ ‖WithLp.toLp 2 (Fin.insertNth 0 p.1 p.2.ofLp)‖ ^ 2 ≤ R ^ 2 ↔ p.1 ^ 2 + ‖p.2‖ ^ 2 ≤ R ^ 2
    simp [EuclideanSpace.norm_sq_eq, Fin.sum_univ_succ]
  have i : IntegrableOn (fun z => g (inner ℝ z e)) (Metric.closedBall (0 : Space) R) :=
    ContinuousOn.integrableOn_compact (isCompact_closedBall _ _) (by fun_prop)
  rw [← integral_indicator measurableSet_closedBall, ← m.integral_comp']
  --> ⊢ ∫ (x : ℝ × EuclideanSpace ℝ (Fin 2)), (Metric.closedBall 0 R).indicator (fun z => g (inner ℝ z e)) (T x) ∂volume = …
  refine (integral_prod _ ((m.integrable_comp_emb T.measurableEmbedding).2
    (i.integrable_indicator measurableSet_closedBall))).trans ?_
  --> ⊢ ∫ (x : ℝ) (y : EuclideanSpace ℝ (Fin 2)), (((Metric.closedBall 0 R).indicator fun z => g (inner ℝ z e)) ∘ ⇑T) (x, y) = …
  rw [intervalIntegral.integral_of_le (by linarith), ← integral_Icc_eq_integral_Ioc,
    ← integral_indicator measurableSet_Icc]
  --> ⊢ … = ∫ (x : ℝ), (Icc (-R) R).indicator (fun t => π * (R ^ 2 - t ^ 2) * g t) x ∂volume
  congr 1; ext x
  --> x : ℝ  ⊢ ∫ (y : EuclideanSpace ℝ (Fin 2)), … = …
  have : x ∈ Icc (-R) R ↔ 0 ≤ R ^ 2 - x ^ 2 := by
    rw [sub_nonneg, sq_le_sq, abs_of_pos hR, abs_le]; /-> ⊢ x ∈ Icc (-R) R ↔ -R ≤ x ∧ x ≤ R -/ rfl
  simp only [Function.comp, indicator, mem_closedBall_zero_iff, t1, t2, this]
  --> ⊢ (∫ (y : EuclideanSpace ℝ (Fin 2)), if ‖y‖ ^ 2 ≤ R ^ 2 - x ^ 2 then g x else 0) = if 0 ≤ R ^ 2 - x ^ 2 then π * (R ^ 2 - x ^ 2) * g x else 0
  split_ifs with h
  --> h : 0 ≤ R ^ 2 - x ^ 2
  --> ⊢ (∫ (y : EuclideanSpace ℝ (Fin 2)), if ‖y‖ ^ 2 ≤ R ^ 2 - x ^ 2 then g x else 0) = π * (R ^ 2 - x ^ 2) * g x
  · have := integral_indicator_const (μ := volume) (g x) (measurableSet_closedBall
      (x := (0 : EuclideanSpace ℝ (Fin 2))) (ε := √(R ^ 2 - x ^ 2)))
    --> this : ∫ (x_1 : EuclideanSpace ℝ (Fin 2)), (Metric.closedBall 0 √(R ^ 2 - x ^ 2)).indicator (fun x_2 => g x) x_1 = volume.real (Metric.closedBall 0 √(R ^ 2 - x ^ 2)) • g x
    simp [indicator, le_sqrt (norm_nonneg _) h, measureReal_def, sq_sqrt h, pi_pos.le] at this
    --> this : (∫ (x_1 : EuclideanSpace ℝ (Fin 2)), if ‖x_1‖ ^ 2 ≤ R ^ 2 - x ^ 2 then g x else 0) = (R ^ 2 - x ^ 2) * π * g x
    rw [this]; /-> ⊢ (R ^ 2 - x ^ 2) * π * g x = π * (R ^ 2 - x ^ 2) * g x -/ ring
  --> h : ¬0 ≤ R ^ 2 - x ^ 2
  --> ⊢ (∫ (y : EuclideanSpace ℝ (Fin 2)), if ‖y‖ ^ 2 ≤ R ^ 2 - x ^ 2 then g x else 0) = 0
  · simp [fun y : EuclideanSpace ℝ (Fin 2) => mt (sq_nonneg ‖y‖).trans h]

lemma hatbox {g : ℝ → ℝ} (hg : Continuous g) (x : Space) :
    ‖x‖ * ∫ w, g (inner ℝ w.1 x) ∂sph = 2 * π * ∫ t in -‖x‖..‖x‖, g t := by
  obtain rfl | hx := eq_or_ne x 0
  --> ⊢ ‖0‖ * ∫ (w : ↑S2), g (inner ℝ (↑w) 0) ∂sph = 2 * π * ∫ (t : ℝ) in -‖0‖..‖0‖, g t
  · simp
  --> hx : x ≠ 0
  have p := norm_pos_iff.2 hx
  --> p : 0 < ‖x‖
  let A (r : ℝ) := r ^ 2 * ∫ w, g (inner ℝ (r • w.1) (‖x‖⁻¹ • x)) ∂sph
  have c : Continuous A := by fun_prop
  have k (R : ℝ) (hR : 0 < R) : ∫ r in 0..R, A r =
      π * (R ^ 2 * (∫ t in -R..R, g t) - ∫ t in -R..R, t ^ 2 * g t) := by
    have := ballSlice hg (e := ‖x‖⁻¹ • x) (norm_smul_inv_norm hx) hR
    --> this : ∫ (z : Space) in Metric.closedBall 0 R, g (inner ℝ z (‖x‖⁻¹ • x)) = ∫ (t : ℝ) in -R..R, π * (R ^ 2 - t ^ 2) * g t
    rw [← integral_indicator measurableSet_closedBall, polar ((ContinuousOn.integrableOn_compact
      (isCompact_closedBall _ _) (by fun_prop)).integrable_indicator measurableSet_closedBall)] at this
    --> this : ∫ (r : ℝ) in Ioi 0, r ^ 2 * ∫ (w : ↑S2), (Metric.closedBall 0 R).indicator (fun z => g (inner ℝ z (‖x‖⁻¹ • x))) (r • ↑w) ∂sph = …
    refine .trans ?_ (this.trans ?_)
    --> ⊢ ∫ (r : ℝ) in 0..R, A r = ∫ (r : ℝ) in Ioi 0, r ^ 2 * ∫ (w : ↑S2), (Metric.closedBall 0 R).indicator (fun z => g (inner ℝ z (‖x‖⁻¹ • x))) (r • ↑w) ∂sph
    · rw [intervalIntegral.integral_of_le hR.le, ← Ioi_inter_Iic, ← setIntegral_indicator measurableSet_Iic]
      --> ⊢ ∫ (x : ℝ) in Ioi 0, (Iic R).indicator A x ∂volume = …
      refine setIntegral_congr_fun measurableSet_Ioi fun r (hr : 0 < r) => ?_
      --> r : ℝ;  hr : 0 < r  ⊢ (Iic R).indicator A r = …
      by_cases h : r ≤ R <;> simp [A, indicator, norm_smul, abs_of_pos hr, h]
    --> ⊢ ∫ (t : ℝ) in -R..R, π * (R ^ 2 - t ^ 2) * g t = …
    · simp only [mul_assoc, sub_mul, intervalIntegral.integral_const_mul]
      --> ⊢ π * ∫ (x : ℝ) in -R..R, R ^ 2 * g x - x ^ 2 * g x = …
      rw [intervalIntegral.integral_sub, intervalIntegral.integral_const_mul] <;>
        exact Continuous.intervalIntegrable (by fun_prop) _ _
  have d {g : ℝ → ℝ} (h : Continuous g) :
      HasDerivAt (fun R => ∫ t in -R..R, g t) (g ‖x‖ + g (-‖x‖)) ‖x‖ := by
    have d (y) := (h.integral_hasStrictDerivAt 0 y).hasDerivAt
    --> d : ∀ (y : ℝ), HasDerivAt (fun u => ∫ (x : ℝ) in 0..u, g x) (g y) y
    simpa [intervalIntegral.integral_interval_sub_left (h.intervalIntegrable _ _) (h.intervalIntegrable _ _)]
      using (d ‖x‖).fun_sub ((d _).comp ‖x‖ (hasDerivAt_neg ‖x‖))
  have := (c.integral_hasStrictDerivAt 0 ‖x‖).hasDerivAt.unique
    (((((hasDerivAt_pow 2 ‖x‖).fun_mul (d hg)).fun_sub (d (g := fun t => t ^ 2 * g t)
    (by fun_prop))).const_mul π).congr_of_eventuallyEq ((lt_mem_nhds p).mono k))
  --> this : A ‖x‖ = π * ((↑2 * ‖x‖ ^ (2 - 1) * ∫ (t : ℝ) in -‖x‖..‖x‖, g t) + ‖x‖ ^ 2 * (g ‖x‖ + g (-‖x‖)) - (‖x‖ ^ 2 * g ‖x‖ + (-‖x‖) ^ 2 * g (-‖x‖)))
  simp only [A, real_inner_smul_left, real_inner_smul_right, inv_mul_cancel_left₀ p.ne',
    mul_inv_cancel_left₀ p.ne'] at this
  --> this : ‖x‖ ^ 2 * ∫ (w : ↑S2), g (inner ℝ (↑w) x) ∂sph = …
  apply mul_left_cancel₀ p.ne'
  --> ⊢ ‖x‖ * (‖x‖ * ∫ (w : ↑S2), g (inner ℝ (↑w) x) ∂sph) = ‖x‖ * (2 * π * ∫ (t : ℝ) in -‖x‖..‖x‖, g t)
  linear_combination this

/-! Autocorrelations, and positivity of Gaussian kernels. -/
section
variable {E : Type} [NormedAddCommGroup E] [MeasureSpace E]
def Nice (q : E → ℝ) := Measurable q ∧ HasCompactSupport q ∧ ∀ x, |q x| ≤ 1
def corr (q : E → ℝ) (z : E) := ∫ x, q x * q (x + z)
variable [BorelSpace E] [ProperSpace E] [(volume : Measure E).IsAddHaarMeasure] {q K : E → ℝ}

lemma Nice.int (h : Nice q) : Integrable q :=
  memLp_one_iff_integrable.1 (h.2.1.memLp_of_bound h.1.aestronglyMeasurable 1 (ae_of_all _ h.2.2))

lemma Nice.meas (h : Nice q) : Measurable (corr q) :=
  have := h.1
  (StronglyMeasurable.integral_prod_right (Measurable.stronglyMeasurable (by fun_prop))).measurable

lemma Nice.shift (h : Nice q) (k : Nice K) (z) : Integrable fun x => q x * K (x + z) :=
  h.int.mul_bdd (k.1.comp (measurable_add_const z)).aestronglyMeasurable (ae_of_all _ fun _ => k.2.2 _)

lemma Nice.le (h : Nice q) (z) : ‖corr q z‖ ≤ ∫ x, |q x| :=
  norm_integral_le_of_norm_le h.int.abs <| ae_of_all _ fun x => by
    --> ⊢ ‖q x * q (x + z)‖ ≤ |q x|
    simpa using mul_le_of_le_one_right (abs_nonneg (q x)) (h.2.2 _)

lemma Nice.pair (h : Nice q) (k : LocallyIntegrable K) : Integrable (fun z => corr q z * K z) ∧
    ∫ z, corr q z * K z = ∫ x, q x * ∫ y, q y * K (y - x) := by
  have c := (IsCompact.prod h.2.1 h.2.1).image continuous_sub
  --> c : IsCompact ((fun p => p.1 - p.2) '' tsupport q ×ˢ tsupport q)
  have m := h.1
  --> m : Measurable q
  have i : Integrable (fun p : E × E => q p.1 * q (p.1 + p.2) * K p.2) (volume.prod volume) := by
    refine (h.int.mul_prod ((k.integrableOn_isCompact c).integrable_indicator c.measurableSet)).mono
      (.mul (Measurable.aestronglyMeasurable (by fun_prop)) k.aestronglyMeasurable.comp_snd)
      (ae_of_all _ fun (x, z) => ?_)
    --> x✝ : E × E;  x z : E
    --> ⊢ ‖q (x, z).1 * q ((x, z).1 + (x, z).2) * K (x, z).2‖ ≤ ‖q (x, z).1 * ((fun p => p.1 - p.2) '' tsupport q ×ˢ tsupport q).indicator K (x, z).2‖
    by_cases a : q x = 0; /-> a : q x = 0 -/ simp [a]
    --> a : ¬q x = 0
    by_cases b : q (x + z) = 0; /-> b : q (x + z) = 0 -/ simp only [b, mul_zero, zero_mul, norm_zero, norm_nonneg]
    --> b : ¬q (x + z) = 0
    rw [indicator_of_mem (by exact ⟨(x + z, x), ⟨subset_tsupport _ b, subset_tsupport _ a⟩, by simp⟩)]
    --> ⊢ ‖q (x, z).1 * q ((x, z).1 + (x, z).2) * K (x, z).2‖ ≤ ‖q (x, z).1 * K (x, z).2‖
    simp only [norm_mul]; gcongr
    --> ⊢ ‖q x‖ * ‖q (x + z)‖ ≤ ‖q x‖
    exact mul_le_of_le_one_right (abs_nonneg _) (h.2.2 _)
  simp only [corr, ← integral_mul_const]
  --> ⊢ Integrable (fun z => ∫ (a : E), q a * q (a + z) * K z) volume ∧ ∫ (z : E) (a : E), q a * q (a + z) * K z = …
  refine ⟨i.integral_prod_right, ?_⟩
  --> ⊢ ∫ (z : E) (a : E), q a * q (a + z) * K z = ∫ (x : E), q x * ∫ (y : E), q y * K (y - x)
  rw [← integral_integral_swap i]
  --> ⊢ ∫ (x : E) (y : E), q x * q (x + y) * K y = ∫ (x : E), q x * ∫ (y : E), q y * K (y - x)
  congr 1; ext x
  --> x : E  ⊢ ∫ (y : E), q x * q (x + y) * K y = q x * ∫ (y : E), q y * K (y - x)
  rw [← integral_add_left_eq_self (fun y => q y * K (y - x)) x]
  --> ⊢ ∫ (y : E), q x * q (x + y) * K y = q x * ∫ (x_1 : E), q (x + x_1) * K (x + x_1 - x)
  simp [← integral_const_mul, mul_assoc]

def gs (t : ℝ) := exp (-t ^ 2)
@[fun_prop] lemma gsCont : Continuous gs := by unfold gs; fun_prop
lemma gsPos (t) : 0 < gs t := exp_pos _
lemma gsLe (t) : gs t ≤ 1 := by simp [gs, sq_nonneg]
lemma gsInt : Integrable gs := by unfold gs; /-> ⊢ Integrable (fun t => rexp (-t ^ 2)) volume -/ simpa using integrable_exp_neg_mul_sq one_pos
lemma gsMass : ∫ t, gs t = √π := by simpa [gs] using integral_gaussian 1

lemma Nice.gauss (h : Nice q) {p : E → ℝ} (hp : Continuous p) (a : ∀ x y, p (y - x) = p y - p x) (d) :
    0 ≤ ∫ z, corr q z * (2 * gs (p z) + gs (p z + d) + gs (p z + -d)) := by
  rw [(h.pair (Continuous.locallyIntegrable (by fun_prop))).2]
  --> ⊢ 0 ≤ ∫ (x : E), q x * ∫ (y : E), q y * (2 * gs (p (y - x)) + gs (p (y - x) + d) + gs (p (y - x) + -d))
  let g (s : ℝ) := exp (-2 * s ^ 2)
  have gi (a) : Integrable fun s => g (s + a) := (integrable_exp_neg_mul_sq two_pos).comp_add_right a
  have gb (s) : ‖g s‖ ≤ 1 := by simp [g, sq_nonneg]
  have j (a b) : Integrable fun s => g (s + a) * g (s + b) :=
    (gi a).mul_bdd (gi b).1 (ae_of_all _ fun _ => gb _)
  have e (a b) : ∫ s, g (s + a) * g (s + b) = √(π / 4) * gs (b - a) := by
    rw [← integral_gaussian, ← integral_add_right_eq_self (fun s => exp (-4 * s ^ 2)) ((a + b) / 2), ← integral_mul_const]
    --> ⊢ ∫ (s : ℝ), g (s + a) * g (s + b) = ∫ (a_1 : ℝ), rexp (-4 * (a_1 + (a + b) / 2) ^ 2) * gs (b - a) ∂volume
    simp only [g, gs, ← exp_add]; congr 1; ext; congr 1; /-> ⊢ -2 * (x✝ + a) ^ 2 + -2 * (x✝ + b) ^ 2 = -4 * (x✝ + (a + b) / 2) ^ 2 + -(b - a) ^ 2 -/ ring
  let F (x s) := q x * (g (s + p x) + g (s + (p x + d)))
  have m := h.1
  --> m : Measurable q
  have i : Integrable (Function.uncurry F) (volume.prod volume) := by
    refine (integrable_prod_iff (Measurable.aestronglyMeasurable (by fun_prop))).2
      ⟨ae_of_all _ fun x => ((gi (p x)).add (gi (p x + d))).const_mul (q x), ?_⟩
    --> ⊢ Integrable (fun x => ∫ (y : ℝ), ‖Function.uncurry F (x, y)‖) volume
    refine (h.int.norm.mul_const (∫ s, ‖g s + g (s + d)‖)).congr (ae_of_all _ fun x => ?_)
    --> x : E
    --> ⊢ (fun x => ‖q x‖ * ∫ (s : ℝ), ‖g s + g (s + d)‖) x = (fun x => ∫ (y : ℝ), ‖Function.uncurry F (x, y)‖) x
    rw [← integral_add_right_eq_self _ (p x)]
    --> ⊢ (fun x_1 => ‖q x_1‖ * ∫ (x_2 : ℝ), ‖g (x_2 + p x) + g (x_2 + p x + d)‖ ∂volume) x = …
    simp [F, integral_const_mul, add_assoc]
  have b (x s) : ‖F x s‖ ≤ ‖q x‖ * (1 + 1) := norm_mul_le_of_le le_rfl (norm_add_le_of_le (gb _) (gb _))
  have k (x) : √(π / 4) * (q x * ∫ y, q y * (2 * gs (p (y - x)) + gs (p (y - x) + d) +
      gs (p (y - x) + -d))) = ∫ s, F x s * ∫ y, F y s := by
    simp only [← integral_const_mul]
    --> ⊢ ∫ (a : E), √(π / 4) * (q x * (q a * (2 * gs (p (a - x)) + gs (p (a - x) + d) + gs (p (a - x) + -d)))) = ∫ (s : ℝ) (a : E), F x s * F a s
    rw [← integral_integral_swap (f := fun y s => F x s * F y s)
      (i.bdd_mul (Measurable.aestronglyMeasurable (by fun_prop)) (ae_of_all _ fun z => b x z.2))]
    --> ⊢ … = ∫ (x_1 : E) (y : ℝ), F x y * F x_1 y
    congr 1; ext y
    --> y : E
    --> ⊢ √(π / 4) * (q x * (q y * (2 * gs (p (y - x)) + gs (p (y - x) + d) + gs (p (y - x) + -d)))) = ∫ (y_1 : ℝ), F x y_1 * F y y_1
    simp only [F, mul_mul_mul_comm (q x) _ (q y), integral_const_mul]
    --> ⊢ … = q x * q y * ∫ (a : ℝ), (g (a + p x) + g (a + (p x + d))) * (g (a + p y) + g (a + (p y + d)))
    simp only [add_mul (g _), mul_add (g _)]
    --> ⊢ … = q x * q y * ∫ (a : ℝ), g (a + p x) * g (a + p y) + g (a + p x) * g (a + (p y + d)) + (g (a + (p x + d)) * g (a + p y) + g (a + (p x + d)) * g (a + (p y + d)))
    rw [integral_add ((j _ _).fun_add (j _ _)) ((j _ _).fun_add (j _ _))]
    --> ⊢ … = q x * q y * ((∫ (a : ℝ), …) + ∫ (a : ℝ), g (a + (p x + d)) * g (a + p y) + …)
    simp only [integral_add (j _ _) (j _ _), e, a]; /-> ⊢ √(π / 4) * (q x * (q y * (2 * gs (p y - p x) + gs (p y - p x + d) + gs (p y - p x + -d)))) = q x * q y * (√(π / 4) * gs (p y - p x) + √(π / 4) * gs (p y + d - p x) + (√(π / 4) * gs (p y - (p x + d)) + √(π / 4) * gs (p y + d - (p x + d)))) -/ ring_nf
  refine nonneg_of_mul_nonneg_right ?_ (by positivity : 0 < √(π / 4))
  --> ⊢ 0 ≤ √(π / 4) * …
  rw [← integral_const_mul]; simp only [k]
  --> ⊢ 0 ≤ ∫ (a : E) (s : ℝ), F a s * ∫ (y : E), F y s
  rw [integral_integral_swap (i.mul_bdd i.integral_prod_right.1.comp_snd (ae_of_all _ fun z =>
    norm_integral_le_of_norm_le (h.int.norm.mul_const _) (ae_of_all _ fun x => b x z.2)))]
  --> ⊢ 0 ≤ ∫ (y : ℝ) (x : E), F x y * ∫ (y_1 : E), F y_1 y
  exact integral_nonneg fun s => by simp [integral_mul_const, mul_self_nonneg]
end

lemma invLoc : LocallyIntegrable fun z : Space => ‖z‖⁻¹ := fun x =>
  ⟨Metric.ball 0 (‖x‖ + 1), Metric.isOpen_ball.mem_nhds (by simp),
    (integrableOn_fun_norm_addHaar _).2 <| by
    simpa [sq] using continuous_id'.integrableOn_Icc.mono_set Ioo_subset_Icc_self⟩

def box (a b : Fin 3 → ℝ) : Set Space := WithLp.ofLp ⁻¹' Icc a b
lemma boxCpt (a b) : IsCompact (box a b) := (PiLp.homeomorph 2 _).isCompact_preimage.2 isCompact_Icc
lemma boxVol {a b} (h : a ≤ b) : volume.real (box a b) = ∏ i, (b i - a i) := by
  rw [← volume_Icc_pi_toReal h, ← (PiLp.volume_preserving_ofLp _).measure_preimage nullMeasurableSet_Icc]; /-> ⊢ volume.real (box a b) = (volume (WithLp.ofLp ⁻¹' Icc a b)).toReal -/ rfl
lemma cubeBox (L) : cube L = box (fun _ => 0) fun _ => L := by ext; /-> x✝ : Space  ⊢ x✝ ∈ cube L ↔ x✝ ∈ box (fun x => 0) fun x => L -/ simp [cube, box, Pi.le_def, forall_and]
lemma cubeCpt (L) : IsCompact (cube L) := cubeBox L ▸ boxCpt _ _
lemma cubeVol {L} (h : 0 ≤ L) : volume.real (cube L) = L ^ 3 := by
  rw [cubeBox, boxVol fun _ => h]; simp

def ind (Ω : Set Space) : Space → ℝ := Ω.indicator 1
def net (L Ω) (x : Space) := ind Ω x - filling * ind (cube L) x
lemma indMem (Ω x) : ind Ω x ∈ Icc 0 1 := by by_cases h : x ∈ Ω <;> simp [ind, h]

lemma indNice {L Ω} (s : Ω ⊆ cube L) (m : MeasurableSet Ω) : Nice (ind Ω) :=
  ⟨measurable_one.indicator m, .intro (cubeCpt L) fun _ h => indicator_of_notMem (mt (@s _) h) _,
    fun x => (abs_of_nonneg (indMem Ω x).1).trans_le (indMem Ω x).2⟩

lemma netNice (f : filling ∈ Ioo 0 1) {L Ω} (s : Ω ⊆ cube L) (m : MeasurableSet Ω) :
    Nice (net L Ω) ∧ coulomb L Ω = (∫ z, corr (net L Ω) z * ‖z‖⁻¹) / 2 := by
  have c := (cubeCpt L).measurableSet
  --> c : MeasurableSet (cube L)
  have a := indNice s m
  --> a : Nice (ind Ω)
  have b := indNice le_rfl c
  --> b : Nice (ind (cube L))
  have n : Nice (net L Ω) := ⟨a.1.sub (b.1.const_mul _), a.2.1.sub b.2.1.mul_left, fun x => by
    --> x : Space  ⊢ |net L Ω x| ≤ 1
    have ⟨_, _⟩ := indMem Ω x
    --> left✝ : 0 ≤ ind Ω x;  right✝ : ind Ω x ≤ 1
    have ⟨_, _⟩ := indMem (cube L) x
    --> left✝ : 0 ≤ ind (cube L) x;  right✝ : ind (cube L) x ≤ 1
    rw [net, abs_le]; /-> ⊢ -1 ≤ ind Ω x - filling * ind (cube L) x ∧ ind Ω x - filling * ind (cube L) x ≤ 1 -/ constructor <;> nlinarith [f.1, f.2]⟩
  have e (g : Space → ℝ) : ∫ x, net L Ω x * g x = ∫ x in cube L, charge Ω x * g x := by
    rw [← integral_indicator c]; congr 1; ext x
    --> x : Space  ⊢ net L Ω x * g x = (cube L).indicator (fun x => charge Ω x * g x) x
    by_cases h : x ∈ cube L <;> simp [net, ind, charge, h, mt (@s x)]
  use n
  --> ⊢ coulomb L Ω = (∫ (z : Space), corr (net L Ω) z * ‖z‖⁻¹) / 2
  simp only [(n.pair invLoc).2, e]
  --> ⊢ coulomb L Ω = (∫ (x : Space) in cube L, charge Ω x * ∫ (x_1 : Space) in cube L, charge Ω x_1 * ‖x_1 - x‖⁻¹) / 2
  simp only [coulomb, ← integral_const_mul, div_eq_mul_inv, mul_assoc, norm_sub_rev]

lemma smoothing {L Ω} (s : Ω ⊆ cube L) (m : MeasurableSet Ω) : ∃ u : ℕ → Space → ℝ,
    (∀ n, ContDiff ℝ 3 (u n)) ∧ (∃ K, IsCompact K ∧ ∀ n, ∀ x ∉ K, u n x = 0) ∧
    (∀ n x, |u n x - 1 / 2| ≤ 1 / 2) ∧ ∀ᵐ x, Tendsto (u · x) atTop (𝓝 (ind Ω x)) := by
  have h := indNice s m
  --> h : Nice (ind Ω)
  let b (n : ℕ) : ContDiffBump (0 : Space) :=
    ⟨1 / (n + 1) / 2, 1 / (n + 1), by positivity, half_lt_self (by positivity)⟩
  refine ⟨_, fun n => ?_, ⟨_, (isCompact_closedBall 0 1).add h.2.1, fun n x => ?_⟩, fun n x => ?_,
    ContDiffBump.ae_convolution_tendsto_right_of_locallyIntegrable (φ := b) (K := 2)
    tendsto_one_div_add_atTop_nhds_zero_nat (.of_forall fun n => by simp only [b]; /-> n : ℕ  ⊢ 1 / (↑n + 1) ≤ 2 * (1 / (↑n + 1) / 2) -/ linarith)
    h.int.locallyIntegrable⟩
  --> n : ℕ
  --> ⊢ ContDiff ℝ 3 (convolution ((b n).normed volume) (ind Ω) (ContinuousLinearMap.lsmul ℝ ℝ) volume)
  · exact (b n).hasCompactSupport_normed.contDiff_convolution_left (n := 3) _ (b n).contDiff_normed
      h.int.locallyIntegrable
  --> n : ℕ;  x : Space
  --> ⊢ x ∉ Metric.closedBall 0 1 + tsupport (ind Ω) → convolution ((b n).normed volume) (ind Ω) (ContinuousLinearMap.lsmul ℝ ℝ) volume x = 0
  · refine not_imp_comm.1 fun k => add_subset_add ?_ (subset_tsupport _) (support_convolution_subset _ k)
    --> k : ¬convolution ((b n).normed volume) (ind Ω) (ContinuousLinearMap.lsmul ℝ ℝ) volume x = 0
    --> ⊢ Function.support ((b n).normed volume) ⊆ Metric.closedBall 0 1
    rw [(b n).support_normed_eq]
    --> ⊢ Metric.ball 0 (b n).rOut ⊆ Metric.closedBall 0 1
    exact Metric.ball_subset_closedBall.trans (Metric.closedBall_subset_closedBall
      (div_le_self zero_le_one (by simp)))
  --> n : ℕ;  x : Space
  --> ⊢ |convolution ((b n).normed volume) (ind Ω) (ContinuousLinearMap.lsmul ℝ ℝ) volume x - 1 / 2| ≤ 1 / 2
  · refine dist_convolution_le (z₀ := (1 / 2 : ℝ)) (by simp) (b n).support_normed_eq.le (b n).nonneg_normed
      (b n).integral_normed h.int.1 fun x _ => ?_
    --> x✝ : x ∈ Metric.ball x✝¹ (b n).rOut  ⊢ dist (ind Ω x) (1 / 2) ≤ 1 / 2
    by_cases h : x ∈ Ω <;> norm_num [ind, h, dist_eq]

/-! The two-point lower bound, which is sharp at half filling. -/
lemma shiftFlux {Ω A} (hA : AreaAtMost Ω A) {u : Space → ℝ} (hu : ContDiff ℝ 1 u)
    (c : HasCompactSupport u) (b : ∀ x, |u x - 1 / 2| ≤ 1 / 2) {r : ℝ} (hr : 0 < r) :
    ∫ y in Ω, ∫ w, (u y - u (y + r • w.1)) ∂sph ≤ π * r * A := by
  let μ := sph.prod (volume : Measure unitInterval)
  have I {E : Type} [NormedAddCommGroup E] {g : _ → E} (h : Continuous g) : Integrable g μ :=
    h.integrable_of_hasCompactSupport (.of_compactSpace _)
  have c0 := hu.continuous
  --> c0 : Continuous u
  have c1 := hu.continuous_fderiv one_ne_zero
  --> c1 : Continuous (fderiv ℝ u)
  have du (x) := (hu.differentiable one_ne_zero x).hasFDerivAt
  --> du : ∀ (x : Space), HasFDerivAt u (fderiv ℝ u x) x
  obtain ⟨M, hM⟩ := c1.bounded_above_of_compact_support (c.fderiv ℝ)
  --> M : ℝ;  hM : ∀ (x : Space), ‖fderiv ℝ u x‖ ≤ M
  generalize fderiv ℝ u = D at *
  --> D : Space → Space →L[ℝ] ℝ;  c1 : Continuous D;  du : ∀ (x : Space), HasFDerivAt u (D x) x
  --> hM : ∀ (x : Space), ‖D x‖ ≤ M
  let F (y) (p : S2 × unitInterval) := (D (y + p.2.1 • r • p.1.1)).smulRight (-π⁻¹ • p.1.1)
  have cF : Continuous F.uncurry :=
    isBoundedBilinearMap_smulRight.continuous.comp (.prodMk (by fun_prop) (by fun_prop))
  have iF (y) := I (cF.uncurry_left y)
  --> iF : ∀ (y : Space), Integrable (F y) μ
  let v (y) := ∫ p, (u (y + p.2.1 • r • p.1.1) - 1 / 2) • -π⁻¹ • p.1.1 ∂μ
  have d (y) : HasFDerivAt v (∫ p, F y p ∂μ) y := by
    refine hasFDerivAt_integral_of_dominated_of_fderiv_le (F' := F) (bound := fun _ => M * π⁻¹) univ_mem
      (.of_forall fun y => (I (by fun_prop)).1) (I (by fun_prop)) (iF y).1
      (ae_of_all _ fun p x _ => ?_) (integrable_const _) (ae_of_all _ fun p x _ =>
      (((hasFDerivAt_comp_add_right _).2 (du _)).sub_const _).smul_const _)
    --> p : ↑S2 × ↑unitInterval;  x : Space;  x✝ : x ∈ univ  ⊢ ‖F x p‖ ≤ M * π⁻¹
    simp [F, norm_smul, abs_of_pos pi_pos, pi_pos, hM]
  refine le_trans (le_of_eq ?_) (mul_le_mul_of_nonneg_left (hA v (contDiff_one_iff_hasFDerivAt.2
    ⟨_, by simpa using continuous_parametric_integral_of_continuous (μ := μ) cF isCompact_univ, d⟩)
    fun y => ?_) (by positivity))
  --> ⊢ … = π * r * ∫ (r : Space) in Ω, ∑ k, ((fderiv ℝ v r) (EuclideanSpace.single k 1)).ofLp k
  · rw [← integral_const_mul]; congr 1; ext y
    --> y : Space
    --> ⊢ ∫ (w : ↑S2), u y - u (y + r • ↑w) ∂sph = π * r * ∑ k, ((fderiv ℝ v y) (EuclideanSpace.single k 1)).ofLp k
    have e : π * r * ∑ k, fderiv ℝ v y (.single k 1) k =
        ∫ p, -D (y + p.2.1 • r • p.1.1) (r • p.1.1) ∂μ := by
      have (k : Fin 3) : fderiv ℝ v y (.single k 1) k = ∫ p, F y p (.single k 1) k ∂μ := by
        rw [(d y).fderiv, ContinuousLinearMap.integral_apply (iF y)]
        --> ⊢ (∫ (x : ↑S2 × ↑unitInterval), (F y x) (EuclideanSpace.single k 1) ∂μ).ofLp k = …
        exact ((EuclideanSpace.proj (𝕜 := ℝ) k).integral_comp_comm ((iF y).apply_continuousLinearMap _)).symm
      simp only [this, F, ContinuousLinearMap.smulRight_apply]
      --> ⊢ π * r * ∑ k, ∫ (p : ↑S2 × ↑unitInterval), ((D (y + ↑p.2 • r • ↑p.1)) (EuclideanSpace.single k 1) • -π⁻¹ • ↑p.1).ofLp k ∂μ = …
      rw [← integral_finsetSum _ fun _ _ => I (by fun_prop), ← integral_const_mul]
      --> ⊢ ∫ (a : ↑S2 × ↑unitInterval), π * r * ∑ i, ((D (y + ↑a.2 • r • ↑a.1)) (EuclideanSpace.single i 1) • -π⁻¹ • ↑a.1).ofLp i ∂μ = …
      congr 1; ext p
      --> p : ↑S2 × ↑unitInterval
      --> ⊢ π * r * ∑ i, ((D (y + ↑p.2 • r • ↑p.1)) (EuclideanSpace.single i 1) • -π⁻¹ • ↑p.1).ofLp i = …
      generalize D _ = l
      --> l : Space →L[ℝ] ℝ
      --> ⊢ π * r * ∑ i, (l (EuclideanSpace.single i 1) • -π⁻¹ • ↑p.1).ofLp i = -l (r • ↑p.1)
      conv_rhs => rw [← (EuclideanSpace.basisFun _ ℝ).sum_repr p.1.1]
      --> ⊢ … = -l (r • ∑ i, ((EuclideanSpace.basisFun (Fin 3) ℝ).repr ↑p.1).ofLp i • (EuclideanSpace.basisFun (Fin 3) ℝ) i)
      simp [Fin.sum_univ_three]; /-> ⊢ π * r * (-(l (EuclideanSpace.single 2 1) * (π⁻¹ * (↑p.1).ofLp 2)) + (-(l (EuclideanSpace.single 1 1) * (π⁻¹ * (↑p.1).ofLp 1)) + -(l (EuclideanSpace.single 0 1) * (π⁻¹ * (↑p.1).ofLp 0)))) = -(r * ((↑p.1).ofLp 2 * l (EuclideanSpace.single 2 1))) + (-(r * ((↑p.1).ofLp 1 * l (EuclideanSpace.single 1 1))) + -(r * ((↑p.1).ofLp 0 * l (EuclideanSpace.single 0 1)))) -/ field_simp
    refine .trans ?_ e.symm
    --> ⊢ ∫ (w : ↑S2), u y - u (y + r • ↑w) ∂sph = ∫ (p : ↑S2 × ↑unitInterval), -(D (y + ↑p.2 • r • ↑p.1)) (r • ↑p.1) ∂μ
    rw [integral_prod _ (I (by fun_prop))]; congr 1; ext w
    --> w : ↑S2
    --> ⊢ u y - u (y + r • ↑w) = ∫ (y_1 : ↑unitInterval), -(D (y + ↑(w, y_1).2 • r • ↑(w, y_1).1)) (r • ↑(w, y_1).1)
    refine .trans ?_ (integral_subtype measurableSet_Icc fun t : ℝ => -D (y + t • r • w.1) (r • w.1)).symm
    --> ⊢ u y - u (y + r • ↑w) = ∫ (x : ℝ) in Icc 0 1, -(D (y + x • r • ↑w)) (r • ↑w)
    rw [integral_Icc_eq_integral_Ioc, ← intervalIntegral.integral_of_le zero_le_one,
      intervalIntegral.integral_neg, intervalIntegral.integral_eq_sub_of_hasDerivAt
      (f := fun t => u (y + t • r • w.1)) _ (Continuous.intervalIntegrable (by fun_prop) _ _)]
    --> ⊢ u y - u (y + r • ↑w) = -(u (y + 1 • r • ↑w) - u (y + 0 • r • ↑w))
    · simp
    --> ⊢ ∀ x ∈ uIcc 0 1, HasDerivAt (fun t => u (y + t • r • ↑w)) ((D (y + x • r • ↑w)) (r • ↑w)) x
    · exact fun t _ => (du _).comp_hasDerivAt t (by simpa using (hasDerivAt_id t).smul_const (r • w.1))
  --> y : Space  ⊢ ‖v y‖ ≤ 1
  · have h : ‖v y‖ ^ 2 ≤ ∫ p, |inner ℝ p.1.1 (v y)| / (2 * π) ∂μ := by
      rw [← real_inner_self_eq_norm_sq, ← integral_inner (I (by fun_prop))]
      --> ⊢ ∫ (x : ↑S2 × ↑unitInterval), inner ℝ (v y) ((u (y + ↑x.2 • r • ↑x.1) - 1 / 2) • -π⁻¹ • ↑x.1) ∂μ ≤ …
      refine integral_mono (I (by fun_prop)) (I (by fun_prop)) fun p => (le_abs_self _).trans ?_
      --> p : ↑S2 × ↑unitInterval
      --> ⊢ |inner ℝ (v y) ((u (y + ↑p.2 • r • ↑p.1) - 1 / 2) • -π⁻¹ • ↑p.1)| ≤ |inner ℝ (↑p.1) (v y)| / (2 * π)
      simp only [inner_smul_right, abs_mul, abs_neg, abs_inv, abs_of_pos pi_pos]
      --> ⊢ |u (y + ↑p.2 • r • ↑p.1) - 1 / 2| * (π⁻¹ * |inner ℝ (v y) ↑p.1|) ≤ |inner ℝ (↑p.1) (v y)| / (2 * π)
      grw [b, real_inner_comm]; apply le_of_eq; /-> ⊢ 1 / 2 * (π⁻¹ * |inner ℝ (↑p.1) (v y)|) = |inner ℝ (↑p.1) (v y)| / (2 * π) -/ ring
    have k := hatbox continuous_abs (v y)
    --> k : ‖v y‖ * ∫ (w : ↑S2), |inner ℝ (↑w) (v y)| ∂sph = 2 * π * ∫ (t : ℝ) in -‖v y‖..‖v y‖, |t|
    rw [integral_div, integral_fun_fst fun w : S2 => |inner ℝ w.1 (v y)|, probReal_univ, one_smul,
      le_div_iff₀ (by positivity)] at h
    --> h : ‖v y‖ ^ 2 * (2 * π) ≤ ∫ (x : ↑S2), |inner ℝ (↑x) (v y)| ∂sph
    have n := norm_nonneg (v y)
    --> n : 0 ≤ ‖v y‖
    generalize ‖v y‖ = a at *
    --> a : ℝ;  h : a ^ 2 * (2 * π) ≤ ∫ (x : ↑S2), |inner ℝ (↑x) (v y)| ∂sph
    --> k : a * ∫ (w : ↑S2), |inner ℝ (↑w) (v y)| ∂sph = 2 * π * ∫ (t : ℝ) in -a..a, |t|;  n : 0 ≤ a  ⊢ a ≤ 1
    have e : ∫ t in 0..a, |t| = a ^ 2 / 2 := by
      rw [intervalIntegral.integral_congr (g := fun t => t) fun t h => abs_of_nonneg (uIcc_of_le n ▸ h).1]; /-> ⊢ ∫ (x : ℝ) in 0..a, x = a ^ 2 / 2 -/ simp
    have f := intervalIntegral.integral_comp_neg (a := 0) (b := a) fun t => |t|
    --> f : ∫ (x : ℝ) in 0..a, |(-x)| = ∫ (x : ℝ) in -a..-0, |x|
    simp only [abs_neg, neg_zero] at f
    --> f : ∫ (x : ℝ) in 0..a, |x| = ∫ (x : ℝ) in -a..0, |x|
    rw [← intervalIntegral.integral_add_adjacent_intervals (b := 0) (continuous_abs.intervalIntegrable _ _)
      (continuous_abs.intervalIntegrable _ _), ← f, e] at k
    --> k : a * ∫ (w : ↑S2), |inner ℝ (↑w) (v y)| ∂sph = 2 * π * (a ^ 2 / 2 + a ^ 2 / 2)
    by_contra! g
    --> g : 1 < a  ⊢ False
    have : 0 < a ^ 2 * π := by positivity
    nlinarith [mul_le_mul_of_nonneg_left h n]

lemma Nice.sphInt {q : Space → ℝ} (h : Nice q) (r : ℝ) : Integrable (fun w => corr q (r • w.1)) sph :=
  .of_bound (h.meas.comp (by fun_prop)).aestronglyMeasurable _ (ae_of_all _ fun _ => h.le _)

lemma shiftArea {L Ω A} (s : Ω ⊆ cube L) (m : MeasurableSet Ω) (hA : AreaAtMost Ω A) {r : ℝ}
    (hr : 0 < r) : ∫ w, (volume.real Ω - corr (ind Ω) (r • w.1)) ∂sph ≤ π * r * A := by
  obtain ⟨u, d, ⟨K, k, z⟩, b, t⟩ := smoothing s m
  --> u : ℕ → Space → ℝ;  d : ∀ (n : ℕ), ContDiff ℝ 3 (u n);  K : Set Space;  k : IsCompact K
  --> z : ∀ (n : ℕ), ∀ x ∉ K, u n x = 0;  b : ∀ (n : ℕ) (x : Space), |u n x - 1 / 2| ≤ 1 / 2
  --> t : ∀ᵐ (x : Space), Tendsto (fun x_1 => u x_1 x) atTop (𝓝 (ind Ω x))
  have c (n) := (d n).continuous
  --> c : ∀ (n : ℕ), Continuous (u n)
  have : Fact (volume Ω < ⊤) := ⟨(measure_mono s).trans_lt (cubeCpt L).measure_lt_top⟩
  have B (n x y) : ‖u n x - u n y‖ ≤ 1 := by
    have := b n x; have := b n y; rw [norm_eq_abs]; /-> this✝ : |u n x - 1 / 2| ≤ 1 / 2;  this : |u n y - 1 / 2| ≤ 1 / 2  ⊢ |u n x - u n y| ≤ 1 -/ grind
  have i (n) : Integrable (fun p : Space × S2 => u n p.1 - u n (p.1 + r • p.2.1))
      ((volume.restrict Ω).prod sph) :=
    .of_bound (Continuous.aestronglyMeasurable (by fun_prop)) 1 (ae_of_all _ fun _ => B ..)
  refine le_of_tendsto' (x := atTop) ?_ fun n => (integral_integral_swap (i n)).symm.trans_le
    (shiftFlux hA ((d n).of_le (by simp)) (.intro k (z n)) (b n) hr)
  --> ⊢ Tendsto (fun n => ∫ (y : ↑S2), ∫ (x : Space) in Ω, u n x - u n (x + r • ↑y) ∂volume ∂sph) atTop (𝓝 (∫ (w : ↑S2), … ∂sph))
  refine tendsto_integral_of_dominated_convergence _ (fun n => (i n).integral_prod_right.1)
    (integrable_const _) (fun n => ae_of_all _ fun w => norm_integral_le_of_norm_le_const
    (ae_of_all _ fun _ => B ..)) (ae_of_all _ fun w => ?_)
  --> w : ↑S2
  --> ⊢ Tendsto (fun n => ∫ (x : Space) in Ω, u n x - u n (x + r • ↑w) ∂volume) atTop (𝓝 (volume.real Ω - corr (ind Ω) (r • ↑w)))
  convert tendsto_integral_of_dominated_convergence (μ := volume.restrict Ω)
    (F := fun n x => u n x - u n (x + r • w.1)) (f := fun x => ind Ω x - ind Ω (x + r • w.1)) _
    (fun n => Continuous.aestronglyMeasurable (by fun_prop)) (integrable_const 1)
    (fun n => ae_of_all _ fun _ => B ..) (ae_restrict_of_ae ?_) using 2
  --> ⊢ volume.real Ω - corr (ind Ω) (r • ↑w) = ∫ (a : Space) in Ω, ind Ω a - ind Ω (a + r • ↑w)
  · have n := indNice s m
    --> n : Nice (ind Ω)
    rw [← integral_indicator_one m, ← integral_indicator m, corr, ← ind, ← integral_sub n.int (n.shift n _)]
    --> ⊢ ∫ (a : Space), ind Ω a - ind Ω a * ind Ω (a + r • ↑w) = ∫ (x : Space), Ω.indicator (fun a => ind Ω a - ind Ω (a + r • ↑w)) x ∂volume
    congr 1; ext x; /-> x : Space  ⊢ ind Ω x - ind Ω x * ind Ω (x + r • ↑w) = Ω.indicator (fun a => ind Ω a - ind Ω (a + r • ↑w)) x -/ by_cases h : x ∈ Ω <;> simp [ind, h]
  --> ⊢ ∀ᵐ (x : Space), Tendsto (fun n => u n x - u n (x + r • ↑w)) atTop (𝓝 (ind Ω x - ind Ω (x + r • ↑w)))
  · filter_upwards [t, (measurePreserving_add_right volume (r • w.1)).quasiMeasurePreserving.ae t]
      with x a b using a.sub b

/-- `2/r - 1[r ≤ h]/r` is a positive definite kernel. -/
lemma Nice.screen {q : Space → ℝ} (n : Nice q) {h : ℝ} (hh : 0 < h) :
    ∫ z in Metric.closedBall 0 h, corr q z * ‖z‖⁻¹ ≤ 2 * ∫ z, corr q z * ‖z‖⁻¹ := by
  have i := (n.pair invLoc).1
  --> i : Integrable (fun z => corr q z * ‖z‖⁻¹) volume
  let G (a d r : ℝ) := ∫ t in a * (-r + d)..a * (r + d), gs t
  have b (a d r) : ‖G a d r‖ ≤ ∫ t, ‖gs t‖ := intervalIntegral.norm_integral_le_integral_norm_uIoc.trans
    (setIntegral_le_integral gsInt.norm (ae_of_all _ fun _ => norm_nonneg _))
  let P (x : ℝ) := ∫ t in 0..x, gs t
  have e (a d r) : G a d r = P (a * (r + d)) - P (a * (-r + d)) :=
    (intervalIntegral.integral_interval_sub_left gsInt.intervalIntegrable gsInt.intervalIntegrable).symm
  have c : Continuous P := gsInt.continuous_primitive 0
  have t1 {d r} (p : -r + d < 0) (q : 0 < r + d) : Tendsto (G · d r) atTop (𝓝 √π) :=
    gsMass ▸ intervalIntegral_tendsto_integral gsInt (tendsto_id.atTop_mul_const_of_neg p)
      (tendsto_id.atTop_mul_const q)
  have t2 {x : ℝ} (p : 0 < x) := intervalIntegral_tendsto_integral_Ioi 0 gsInt.integrableOn
    (tendsto_id.atTop_mul_const p)
  --> t2 : ∀ {x : ℝ}, 0 < x → Tendsto (fun i => ∫ (x : ℝ) in 0..id i * x, gs x) atTop (𝓝 (∫ (x : ℝ) in Ioi 0, gs x ∂volume))
  have o (a r) : G a (-h) r = G a h r := by
    have := intervalIntegral.integral_comp_neg (a := a * (-r + -h)) (b := a * (r + -h)) gs
    --> this : ∫ (x : ℝ) in a * (-r + -h)..a * (r + -h), gs (-x) = ∫ (x : ℝ) in -(a * (r + -h))..-(a * (-r + -h)), gs x
    simp only [G]; /-> ⊢ ∫ (t : ℝ) in a * (-r + -h)..a * (r + -h), gs t = ∫ (t : ℝ) in a * (-r + h)..a * (r + h), gs t -/ convert this using 2 <;> simp [gs, mul_add, add_comm]
  let H (a) (z : Space) := corr q z * ‖z‖⁻¹ * (G a 0 ‖z‖ + G a h ‖z‖)
  have p (a) (ha : 0 < a) : 0 ≤ ∫ z, H a z := by
    let k (t) := 2 * gs (a * t) + gs (a * t + a * h) + gs (a * t + -(a * h))
    have : 0 ≤ ∫ w, (∫ z, corr q z * k (inner ℝ w.1 z)) ∂sph := integral_nonneg fun w =>
      n.gauss (by fun_prop) (by simp [inner_sub_right, mul_sub]) _
    have j : Integrable (corr q) := by simpa using (n.pair (locallyIntegrable_const 1)).1
    rw [integral_integral_swap ((j.comp_snd sph).mul_bdd (c := 2 * 1 + 1 + 1)
      (Continuous.aestronglyMeasurable (by fun_prop)) (ae_of_all _ fun z => by
      --> z : ↑S2 × Space  ⊢ ‖k (inner ℝ (↑z.1) z.2)‖ ≤ 2 * 1 + 1 + 1
      rw [norm_of_nonneg (by simp only [k, gs]; positivity)]; simp only [k]; gcongr <;> apply gsLe))] at this
    --> this : 0 ≤ ∫ (y : Space), ∫ (x : ↑S2), corr q y * k (inner ℝ (↑x) y) ∂sph
    refine (mul_nonneg (by positivity : 0 ≤ a / (4 * π)) this).trans_eq ?_
    --> ⊢ a / (4 * π) * ∫ (y : Space), ∫ (x : ↑S2), corr q y * k (inner ℝ (↑x) y) ∂sph = ∫ (z : Space), H a z
    rw [← integral_const_mul]
    --> ⊢ ∫ (a_1 : Space), a / (4 * π) * ∫ (x : ↑S2), corr q a_1 * k (inner ℝ (↑x) a_1) ∂sph = ∫ (z : Space), H a z
    refine integral_congr_ae ((volume.ae_ne 0).mono fun z hz => ?_)
    --> z : Space;  hz : z ≠ 0
    --> ⊢ (fun a_1 => a / (4 * π) * ∫ (x : ↑S2), corr q a_1 * k (inner ℝ (↑x) a_1) ∂sph) z = H a z
    have z0 := norm_pos_iff.2 hz
    --> z0 : 0 < ‖z‖
    have g (d) : ∫ t in -‖z‖..‖z‖, gs (a * t + a * d) = a⁻¹ * G a d ‖z‖ := by simp [G, ha.ne', mul_add]
    have g0 := g 0
    --> g0 : ∫ (t : ℝ) in -‖z‖..‖z‖, gs (a * t + a * 0) = a⁻¹ * G a 0 ‖z‖
    simp only [mul_zero, add_zero] at g0
    --> g0 : ∫ (t : ℝ) in -‖z‖..‖z‖, gs (a * t) = a⁻¹ * G a 0 ‖z‖
    simp only [integral_const_mul, (eq_inv_mul_iff_mul_eq₀ z0.ne').2 (hatbox (g := k) (by fun_prop) z)]
    --> ⊢ a / (4 * π) * (corr q z * (‖z‖⁻¹ * (2 * π * ∫ (t : ℝ) in -‖z‖..‖z‖, k t))) = H a z
    rw [intervalIntegral.integral_add, intervalIntegral.integral_add, intervalIntegral.integral_const_mul,
      ← mul_neg, g, g, g0, o]
    --> ⊢ a / (4 * π) * (corr q z * (‖z‖⁻¹ * (2 * π * (2 * (a⁻¹ * G a 0 ‖z‖) + a⁻¹ * G a h ‖z‖ + a⁻¹ * G a h ‖z‖)))) = H a z
    · simp only [H]; field_simp; /-> ⊢ corr q z * 2 * (2 * G a 0 ‖z‖ + G a h ‖z‖ + G a h ‖z‖) = 4 * corr q z * (G a 0 ‖z‖ + G a h ‖z‖) -/ ring
    --> ⊢ IntervalIntegrable (fun x => 2 * gs (a * x)) volume (-‖z‖) ‖z‖
    all_goals exact Continuous.intervalIntegrable (by fun_prop) _ _
  have t := tendsto_integral_filter_of_dominated_convergence (l := atTop) (F := H)
    (f := fun z => (2 * (corr q z * ‖z‖⁻¹) -
      (Metric.closedBall 0 h).indicator (fun z => corr q z * ‖z‖⁻¹) z) * √π) _
    (.of_forall fun a => i.1.mul (Continuous.aestronglyMeasurable (by simp only [e]; /-> a : ℝ  ⊢ Continuous fun z => P (a * (‖z‖ + 0)) - P (a * (-‖z‖ + 0)) + (P (a * (‖z‖ + h)) - P (a * (-‖z‖ + h))) -/ fun_prop)))
    (.of_forall fun a => ae_of_all _ fun z => norm_mul_le_of_le le_rfl (norm_add_le_of_le (b ..) (b ..)))
    (i.norm.mul_const _) ?_
  --> t : Tendsto (fun n => ∫ (a : Space), H n a) atTop (𝓝 (∫ (a : Space), (2 * (corr q a * ‖a‖⁻¹) - (Metric.closedBall 0 h).indicator (fun z => corr q z * ‖z‖⁻¹) a) * √π))
  · have := ge_of_tendsto t ((eventually_gt_atTop 0).mono p)
    --> this : 0 ≤ ∫ (a : Space), (2 * (corr q a * ‖a‖⁻¹) - (Metric.closedBall 0 h).indicator (fun z => corr q z * ‖z‖⁻¹) a) * √π
    rw [integral_mul_const, integral_sub (i.const_mul 2) (i.indicator measurableSet_closedBall),
      integral_const_mul, integral_indicator measurableSet_closedBall] at this
    --> this : 0 ≤ ((2 * ∫ (a : Space), corr q a * ‖a‖⁻¹) - ∫ (x : Space) in Metric.closedBall 0 h, corr q x * ‖x‖⁻¹) * √π
    exact sub_nonneg.1 (nonneg_of_mul_nonneg_left this (by positivity))
  --> ⊢ ∀ᵐ (a : Space), Tendsto (fun n => H n a) atTop (𝓝 ((2 * (corr q a * ‖a‖⁻¹) - (Metric.closedBall 0 h).indicator (fun z => corr q z * ‖z‖⁻¹) a) * √π))
  filter_upwards [volume.ae_ne 0, compl_mem_ae_iff.2 (Measure.addHaar_sphere volume (0 : Space) h)] with z a b
  --> z : Space;  a : z ≠ 0;  b : z ∈ (Metric.sphere 0 h)ᶜ
  --> ⊢ Tendsto (fun n => H n z) atTop (𝓝 ((2 * (corr q z * ‖z‖⁻¹) - (Metric.closedBall 0 h).indicator (fun z => corr q z * ‖z‖⁻¹) z) * √π))
  have a := norm_pos_iff.2 a
  --> a : 0 < ‖z‖
  have t := @t1 0 ‖z‖ (by linarith) (by linarith)
  --> t : Tendsto (fun x => G x 0 ‖z‖) atTop (𝓝 √π)
  obtain l | l := lt_or_gt_of_ne (show ‖z‖ ≠ h by simpa using b)
  --> l : ‖z‖ < h
  · simp only [H, e _ h]
    --> ⊢ Tendsto (fun n => corr q z * ‖z‖⁻¹ * (G n 0 ‖z‖ + (P (n * (‖z‖ + h)) - P (n * (-‖z‖ + h))))) atTop …
    convert! (t.add ((@t2 (‖z‖ + h) (by linarith)).sub (@t2 (-‖z‖ + h) (by linarith)))).const_mul
      (corr q z * ‖z‖⁻¹) using 2
    --> ⊢ … * √π = corr q z * ‖z‖⁻¹ * (√π + (∫ (x : ℝ) in Ioi 0, gs x ∂volume - ∫ (x : ℝ) in Ioi 0, gs x ∂volume))
    simp [l.le, two_mul]
  --> l : h < ‖z‖
  · convert (t.add (@t1 h ‖z‖ (by linarith) (by linarith))).const_mul (corr q z * ‖z‖⁻¹) using 2
    --> ⊢ … * √π = corr q z * ‖z‖⁻¹ * (√π + √π)
    simp [l]; /-> ⊢ 2 * (corr q z * ‖z‖⁻¹) * √π = corr q z * ‖z‖⁻¹ * (√π + √π) -/ ring

lemma lowerAt (f : filling ∈ Ioo 0 1) {L Ω A} (s : Ω ⊆ cube L) (m : MeasurableSet Ω)
    (v : volume.real Ω = filling * L ^ 3) (hA : AreaAtMost Ω A) {h} (hh : 0 < h) (hL : 2 * h ≤ L) :
    π * h ^ 2 / 2 * ((filling - 2 * filling ^ 2) * L ^ 3 + filling ^ 2 * (L - 2 * h) ^ 3) ≤
      π * h ^ 3 / 12 * A + coulomb L Ω := by
  obtain ⟨n, e⟩ := netNice f s m
  --> n : Nice (net L Ω);  e : coulomb L Ω = (∫ (z : Space), corr (net L Ω) z * ‖z‖⁻¹) / 2
  have a := indNice s m
  --> a : Nice (ind Ω)
  have b := indNice le_rfl (cubeCpt L).measurableSet
  --> b : Nice (ind (cube L))
  have V : ∫ x, ind Ω x = filling * L ^ 3 := (integral_indicator_one m).trans v
  generalize hB : (filling - 2 * filling ^ 2) * L ^ 3 + _ = B
  --> B : ℝ;  hB : (filling - 2 * filling ^ 2) * L ^ 3 + filling ^ 2 * (L - 2 * h) ^ 3 = B
  --> ⊢ π * h ^ 2 / 2 * B ≤ π * h ^ 3 / 12 * A + coulomb L Ω
  have c (z : Space) (hz : ‖z‖ ≤ h) : B - (volume.real Ω - corr (ind Ω) z) ≤ corr (net L Ω) z := by
    let S := box (fun _ => h) fun _ => L - h
    have k {x} (hx : x ∈ S) : x ∈ cube L ∧ x + z ∈ cube L := forall_and.1 fun k => by
      --> x : Space;  hx : x ∈ S;  k : Fin 3  ⊢ x.ofLp k ∈ Icc 0 L ∧ (x + z).ofLp k ∈ Icc 0 L
      have := abs_le.1 ((PiLp.norm_apply_le z k).trans hz)
      --> this : -h ≤ z.ofLp k ∧ z.ofLp k ≤ h
      have : h ≤ x k ∧ x k ≤ L - h := ⟨hx.1 k, hx.2 k⟩
      simp only [mem_Icc, PiLp.add_apply]; /-> ⊢ (0 ≤ x.ofLp k ∧ x.ofLp k ≤ L) ∧ 0 ≤ x.ofLp k + z.ofLp k ∧ x.ofLp k + z.ofLp k ≤ L -/ grind
    have S1 : MeasurableSet S := (boxCpt _ _).measurableSet
    have i1 := (indNice (fun _ h => (k h).1) S1).int.const_mul (filling ^ 2)
    --> i1 : Integrable (fun x => filling ^ 2 * ind S x) volume
    have i2 := (a.int.fun_add (a.int.comp_add_right z)).const_mul filling
    --> i2 : Integrable (fun x => filling * (ind Ω x + ind Ω (x + z))) volume
    have := integral_mono ((a.shift a z).fun_add i1) ((n.shift n z).fun_add i2) fun x => by
      --> x : Space
      --> ⊢ ind Ω x * ind Ω (x + z) + filling ^ 2 * ind S x ≤ net L Ω x * net L Ω (x + z) + filling * (ind Ω x + ind Ω (x + z))
      have := mul_nonneg f.1.le (mul_nonneg (indMem Ω x).1 (sub_nonneg.2 (indMem (cube L) (x + z)).2))
      --> this : 0 ≤ filling * (ind Ω x * (1 - ind (cube L) (x + z)))
      have := mul_nonneg f.1.le (mul_nonneg (indMem Ω (x + z)).1 (sub_nonneg.2 (indMem (cube L) x).2))
      --> this : 0 ≤ filling * (ind Ω (x + z) * (1 - ind (cube L) x))
      have : ind S x ≤ ind (cube L) x * ind (cube L) (x + z) := by
        by_cases h : x ∈ S
        --> hh : 0 < h✝;  hL : 2 * h✝ ≤ L
        --> hB : (filling - 2 * filling ^ 2) * L ^ 3 + filling ^ 2 * (L - 2 * h✝) ^ 3 = B;  hz : ‖z‖ ≤ h✝
        --> h : x ∈ S
        · simp [ind, h, k h]
        --> hh : 0 < h✝;  hL : 2 * h✝ ≤ L
        --> hB : (filling - 2 * filling ^ 2) * L ^ 3 + filling ^ 2 * (L - 2 * h✝) ^ 3 = B;  hz : ‖z‖ ≤ h✝
        --> h : x ∉ S
        · exact (indicator_of_notMem h _).trans_le (mul_nonneg (indMem ..).1 (indMem ..).1)
      simp only [net]; /-> ⊢ … ≤ (ind Ω x - filling * ind (cube L) x) * (ind Ω (x + z) - filling * ind (cube L) (x + z)) + filling * (ind Ω x + ind Ω (x + z)) -/ linarith [mul_le_mul_of_nonneg_left this (sq_nonneg filling)]
    --> this : ∫ (x : Space), ind Ω x * ind Ω (x + z) + filling ^ 2 * ind S x ≤ ∫ (x : Space), net L Ω x * net L Ω (x + z) + filling * (ind Ω x + ind Ω (x + z))
    rw [integral_add (a.shift a z) i1, integral_add (n.shift n z) i2, integral_const_mul, integral_const_mul,
      integral_add a.int (a.int.comp_add_right z), integral_add_right_eq_self, V,
      show ∫ x, ind S x = _ from integral_indicator_one S1, boxVol fun _ => by linarith,
      Fin.prod_univ_three] at this
    --> this : (∫ (a : Space), ind Ω a * ind Ω (a + z)) + filling ^ 2 * ((L - h - h) * (L - h - h) * (L - h - h)) ≤ (∫ (a : Space), net L Ω a * net L Ω (a + z)) + filling * (filling * L ^ 3 + filling * L ^ 3)
    simp only [corr]; /-> ⊢ B - (volume.real Ω - ∫ (x : Space), ind Ω x * ind Ω (x + z)) ≤ ∫ (x : Space), net L Ω x * net L Ω (x + z) -/ linarith
  have k := n.screen hh
  --> k : ∫ (z : Space) in Metric.closedBall 0 h, corr (net L Ω) z * ‖z‖⁻¹ ≤ 2 * ∫ (z : Space), corr (net L Ω) z * ‖z‖⁻¹
  rw [← integral_indicator measurableSet_closedBall,
    polar ((n.pair invLoc).1.indicator measurableSet_closedBall),
    setIntegral_congr_fun (g := (Iic h).indicator fun r => r * ∫ w, corr (net L Ω) (r • w.1) ∂sph)
    measurableSet_Ioi fun r (hr : 0 < r) => by
      --> k : ∫ (r : ℝ) in Ioi 0, r ^ 2 * ∫ (w : ↑S2), (Metric.closedBall 0 h).indicator (fun z => corr (net L Ω) z * ‖z‖⁻¹) (r • ↑w) ∂sph ≤ …
      --> r : ℝ;  hr : 0 < r
      --> ⊢ r ^ 2 * ∫ (w : ↑S2), (Metric.closedBall 0 h).indicator (fun z => corr (net L Ω) z * ‖z‖⁻¹) (r • ↑w) ∂sph = (Iic h).indicator (fun r => r * ∫ (w : ↑S2), corr (net L Ω) (r • ↑w) ∂sph) r
      by_cases l : r ≤ h <;> simp [indicator, norm_smul, abs_of_pos hr, l, integral_mul_const]
      --> l : r ≤ h
      --> ⊢ r ^ 2 * ((∫ (a : ↑S2), corr (net L Ω) (r • ↑a) ∂sph) * r⁻¹) = r * ∫ (a : ↑S2), corr (net L Ω) (r • ↑a) ∂sph
      field_simp,
    setIntegral_indicator measurableSet_Iic, Ioi_inter_Iic] at k
  --> k : ∫ (x : ℝ) in Ioc 0 h, x * ∫ (w : ↑S2), corr (net L Ω) (x • ↑w) ∂sph ∂volume ≤ …
  have M := n.meas
  --> M : Measurable (corr (net L Ω))
  replace k := le_trans (setIntegral_mono_on (f := fun r => 4 * π * B * r ^ 1 - π * A * r ^ 2)
    (Continuous.integrableOn_Ioc (by fun_prop)) (Integrable.mul_bdd (continuous_id'.integrableOn_Ioc (μ := volume) (a := 0) (b := h))
    (StronglyMeasurable.integral_prod_right (Measurable.stronglyMeasurable (by fun_prop))).aestronglyMeasurable
    (ae_of_all _ fun r => norm_integral_le_of_norm_le_const (ae_of_all _ fun _ => n.le _)))
    measurableSet_Ioc fun r hr => by
      --> r : ℝ;  hr : r ∈ Ioc 0 h
      --> ⊢ 4 * π * B * r ^ 1 - π * A * r ^ 2 ≤ r * ∫ (y : ↑S2), corr (net L Ω) (r • ↑y) ∂sph
      have i := (integrable_const (volume.real Ω)).sub' (a.sphInt r)
      --> i : Integrable (fun a => volume.real Ω - corr (ind Ω) (r • ↑a)) sph
      have := integral_mono ((integrable_const B).sub' i) (n.sphInt r) fun w =>
        c _ (by simp [norm_smul, abs_of_pos hr.1, hr.2])
      --> this : ∫ (x : ↑S2), B - (volume.real Ω - corr (ind Ω) (r • ↑x)) ∂sph ≤ ∫ (x : ↑S2), corr (net L Ω) (r • ↑x) ∂sph
      rw [integral_sub (integrable_const B) i, integral_const, sphMass, smul_eq_mul] at this
      --> this : 4 * π * B - ∫ (a : ↑S2), volume.real Ω - corr (ind Ω) (r • ↑a) ∂sph ≤ …
      nlinarith [shiftArea s m hA hr.1, hr.1]) k
  --> k : ∫ (x : ℝ) in Ioc 0 h, 4 * π * B * x ^ 1 - π * A * x ^ 2 ∂volume ≤ 2 * ∫ (z : Space), corr (net L Ω) z * ‖z‖⁻¹
  rw [← intervalIntegral.integral_of_le hh.le, intervalIntegral.integral_sub] at k
  --> k : (∫ (x : ℝ) in 0..h, 4 * π * B * x ^ 1) - ∫ (x : ℝ) in 0..h, π * A * x ^ 2 ≤ …
  · simp only [intervalIntegral.integral_const_mul, integral_pow] at k
    --> k : 4 * π * B * ((h ^ (1 + 1) - 0 ^ (1 + 1)) / (↑1 + 1)) - π * A * ((h ^ (2 + 1) - 0 ^ (2 + 1)) / (↑2 + 1)) ≤ …
    norm_num at k; /-> k : 4 * π * B * (h ^ 2 / 2) ≤ (2 * ∫ (z : Space), corr (net L Ω) z * ‖z‖⁻¹) + π * A * (h ^ 3 / 3) -/ linarith
  --> k : ∫ (x : ℝ) in 0..h, 4 * π * B * x ^ 1 - π * A * x ^ 2 ≤ 2 * ∫ (z : Space), corr (net L Ω) z * ‖z‖⁻¹
  --> ⊢ IntervalIntegrable (fun x => 4 * π * B * x ^ 1) volume 0 h
  all_goals exact Continuous.intervalIntegrable (by fun_prop) _ _

lemma cubeRoot {x : ℝ} (h : 0 < x) : ∃ y, 0 < y ∧ y ^ 3 = x :=
  ⟨_, rpow_pos_of_pos h _, rpow_inv_natCast_pow h.le three_ne_zero⟩

theorem lower (f : filling ∈ Ioo 0 1) {b : ℝ} (hb : b ^ 3 < 18 * (filling * (1 - filling)) ^ 3 * π) :
    Claim b := by
  obtain ⟨h, p, e⟩ := cubeRoot (x := 12 / π) (by positivity)
  --> h : ℝ;  p : 0 < h;  e : h ^ 3 = 12 / π
  let g (x : ℝ) := π * h ^ 2 / 2 * (filling - 2 * filling ^ 2 + filling ^ 2 * (1 - 2 * h * x) ^ 3)
  have l : b < g 0 := by
    have := f.1; have := sub_pos.2 f.2
    --> this✝ : 0 < filling;  this : 0 < 1 - filling
    rw [show g 0 = π * h ^ 2 / 2 * (filling * (1 - filling)) by ring]
    --> ⊢ b < π * h ^ 2 / 2 * (filling * (1 - filling))
    refine lt_of_pow_lt_pow_left₀ 3 (by positivity) (hb.trans_eq ?_)
    --> ⊢ 18 * (filling * (1 - filling)) ^ 3 * π = (π * h ^ 2 / 2 * (filling * (1 - filling))) ^ 3
    rw [show π = 12 / h ^ 3 by rw [e]; field_simp]; field_simp; /-> ⊢ 18 * 2 ^ 3 = 12 ^ 2 -/ ring
  filter_upwards [(((by fun_prop : Continuous g).tendsto 0).comp tendsto_inv_atTop_zero).eventually
    (lt_mem_nhds l), eventually_ge_atTop (2 * h), eventually_gt_atTop 0] with L k hL L0 Ω s m v A hA
  --> L : ℝ;  k : b < (g ∘ fun r => r⁻¹) L;  hL : 2 * h ≤ L;  L0 : 0 < L;  Ω : Set Space;  s : Ω ⊆ cube L
  --> m : MeasurableSet Ω;  v : volume.real Ω = filling * L ^ 3;  A : ℝ;  hA : AreaAtMost Ω A
  --> ⊢ L ^ 3 * b ≤ A + coulomb L Ω
  refine (mul_le_mul_of_nonneg_left k.le (by positivity)).trans ?_
  --> ⊢ L ^ 3 * (g ∘ fun r => r⁻¹) L ≤ A + coulomb L Ω
  convert! lowerAt f s m v hA p hL using 1
  --> ⊢ L ^ 3 * (g ∘ fun r => r⁻¹) L = π * h ^ 2 / 2 * ((filling - 2 * filling ^ 2) * L ^ 3 + filling ^ 2 * (L - 2 * h) ^ 3)
  · simp only [g, Function.comp]; /-> ⊢ L ^ 3 * (π * h ^ 2 / 2 * (filling - 2 * filling ^ 2 + filling ^ 2 * (1 - 2 * h * L⁻¹) ^ 3)) = … -/ field_simp
  --> ⊢ A + coulomb L Ω = π * h ^ 3 / 12 * A + coulomb L Ω
  · rw [e]; /-> ⊢ A + coulomb L Ω = π * (12 / π) / 12 * A + coulomb L Ω -/ field_simp

/-! The energy of slabs in a cube: the upper bound. -/
lemma boxFlux {a b} (h : a ≤ b) :
    AreaAtMost (box a b) (∑ i : Fin 3, 2 * ∏ j, (b (i.succAbove j) - a (i.succAbove j))) := by
  intro v d n
  --> v : Space → Space;  d : ContDiff ℝ 1 v;  n : ∀ (r : Space), ‖v r‖ ≤ 1
  --> ⊢ ∫ (r : Space) in box a b, ∑ k, ((fderiv ℝ v r) (EuclideanSpace.single k 1)).ofLp k ≤ ∑ i, …
  let e := (EuclideanSpace.equiv (Fin 3) ℝ).symm
  have c0 := d.continuous
  --> c0 : Continuous v
  have c1 := d.continuous_fderiv one_ne_zero
  --> c1 : Continuous (fderiv ℝ v)
  rw [← (PiLp.volume_preserving_toLp _).setIntegral_preimage_emb (MeasurableEquiv.toLp 2 _).measurableEmbedding]
  --> ⊢ ∫ (x : Fin 3 → ℝ) in WithLp.toLp 2 ⁻¹' box a b, ∑ k, ((fderiv ℝ v (WithLp.toLp 2 x)) (EuclideanSpace.single k 1)).ofLp k ∂volume ≤ …
  refine (integral_divergence_of_hasFDerivAt_off_countable' a b h (fun i x => v (e x) i)
    (fun i x => EuclideanSpace.proj i ∘L fderiv ℝ v (e x) ∘L e.toContinuousLinearMap) ∅ countable_empty
    (fun i => by fun_prop) (fun x _ i => (EuclideanSpace.proj (𝕜 := ℝ) i).hasFDerivAt.comp x
    ((d.differentiable one_ne_zero _).hasFDerivAt.comp x e.hasFDerivAt))
    (Continuous.integrableOn_Icc (by fun_prop))).trans_le (Finset.sum_le_sum fun i _ => ?_)
  --> i : Fin (2 + 1);  x✝ : i ∈ Finset.univ
  --> ⊢ (∫ (x : Fin 2 → ℝ) in Icc (a ∘ i.succAbove) (b ∘ i.succAbove), (v (e (i.insertNth (b i) x))).ofLp i) - ∫ (x : Fin 2 → ℝ) in Icc (a ∘ i.succAbove) (b ∘ i.succAbove), (v (e (i.insertNth (a i) x))).ofLp i ≤ …
  have k (c) := abs_le.1 <| norm_setIntegral_le_of_norm_le_const (μ := volume)
    (s := Icc (a ∘ i.succAbove) (b ∘ i.succAbove)) (f := fun x => v (e (i.insertNth c x)) i)
    measure_Icc_lt_top fun x _ => (PiLp.norm_apply_le _ _).trans (n _)
  --> k : ∀ (c : ℝ), -(1 * volume.real (Icc (a ∘ i.succAbove) (b ∘ i.succAbove))) ≤ ∫ (x : Fin 2 → ℝ) in Icc (a ∘ i.succAbove) (b ∘ i.succAbove), (v (e (i.insertNth c x))).ofLp i ∧ ∫ (x : Fin 2 → ℝ) in Icc (a ∘ i.succAbove) (b ∘ i.succAbove), (v (e (i.insertNth c x))).ofLp i ≤ 1 * volume.real (Icc (a ∘ i.succAbove) (b ∘ i.succAbove))
  have := (k (a i)).1
  --> this : -(1 * volume.real (Icc (a ∘ i.succAbove) (b ∘ i.succAbove))) ≤ ∫ (x : Fin 2 → ℝ) in Icc (a ∘ i.succAbove) (b ∘ i.succAbove), (v (e (i.insertNth (a i) x))).ofLp i
  grw [(k _).2, ← this, measureReal_def, volume_Icc_pi_toReal (a := a ∘ _) (b := b ∘ _) fun _ => h _]
  --> ⊢ 1 * ∏ i_1, ((b ∘ i.succAbove) i_1 - (a ∘ i.succAbove) i_1) - -(1 * ∏ i_1, ((b ∘ i.succAbove) i_1 - (a ∘ i.succAbove) i_1)) ≤ …
  simp [two_mul]

lemma mixture {X} [MeasureSpace X] [SFinite (volume : Measure X)] {c K : X → ℝ} {k : X → ℝ → ℝ}
    (m : Measurable c) (mk : Measurable k.uncurry) (p : ∀ x t, 0 ≤ k x t)
    (e : ∀ᵐ x, K x ≠ 0 ∧ ∫ t, k x t = √π * K x) (i : Integrable fun x => c x * K x) :
    Integrable (fun t => ∫ x, c x * k x t) ∧ ∫ t, ∫ x, c x * k x t = √π * ∫ x, c x * K x := by
  have j : Integrable (Function.uncurry fun x t => c x * k x t) (volume.prod volume) := by
    refine (integrable_prod_iff (Measurable.aestronglyMeasurable (by fun_prop))).2
      ⟨e.mono fun x h => (Integrable.of_integral_ne_zero (h.2 ▸ mul_ne_zero (by positivity) h.1)).const_mul (c x),
      (i.const_mul √π).norm.congr (e.mono fun x h => ?_)⟩
    --> x : X;  h : K x ≠ 0 ∧ ∫ (t : ℝ), k x t = √π * K x
    --> ⊢ (fun a => ‖√π * (c a * K a)‖) x = (fun x => ∫ (y : ℝ), ‖Function.uncurry (fun x t => c x * k x t) (x, y)‖) x
    simp [mul_left_comm √π, ← h.2, abs_of_nonneg (p _ _), integral_nonneg (f := k x) (p x), integral_const_mul]
  refine ⟨j.integral_prod_right, ?_⟩
  --> ⊢ ∫ (t : ℝ) (x : X), c x * k x t = √π * ∫ (x : X), c x * K x
  rw [← integral_integral_swap j, ← integral_const_mul]
  --> ⊢ ∫ (x : X) (y : ℝ), c x * k x y = ∫ (a : X), √π * (c a * K a)
  exact integral_congr_ae (e.mono fun x h => by simp only [integral_const_mul, h.2]; /-> x : X;  h : K x ≠ 0 ∧ ∫ (t : ℝ), k x t = √π * K x  ⊢ c x * (√π * K x) = √π * (c x * K x) -/ ring)

lemma gsAbs (s : ℝ) : ∫ t, (1 - gs (t * s)) / t ^ 2 = √π * (2 * |s|) := by
  have k := (mixture (c := (Ioc 0 |s|).indicator (2 * ·)) (K := fun x => |x⁻¹|) (k := fun x t => gs (t * x))
    (.indicator (by fun_prop) measurableSet_Ioc) (by fun_prop) (fun _ _ => (gsPos _).le)
    ((volume.ae_ne 0).mono fun x h => by simp [h, Measure.integral_comp_mul_right, gsMass, mul_comm √π]))
  --> k : Integrable (fun x => (Ioc 0 |s|).indicator (fun x => 2 * x) x * |x⁻¹|) volume → Integrable (fun t => ∫ (x : ℝ), (Ioc 0 |s|).indicator (fun x => 2 * x) x * gs (t * x)) volume ∧ ∫ (t : ℝ) (x : ℝ), (Ioc 0 |s|).indicator (fun x => 2 * x) x * gs (t * x) = √π * ∫ (x : ℝ), (Ioc 0 |s|).indicator (fun x => 2 * x) x * |x⁻¹|
  have e (x) : (Ioc 0 |s|).indicator (2 * ·) x * |x⁻¹| = (Ioc 0 |s|).indicator (fun _ => 2) x := by
    by_cases h : x ∈ Ioc 0 |s| <;> simp [h]
    --> h : x ∈ Ioc 0 |s|  ⊢ 2 * x * |x|⁻¹ = 2
    simp [abs_of_pos h.1, h.1.ne']
  --> e : ∀ (x : ℝ), (Ioc 0 |s|).indicator (fun x => 2 * x) x * |x⁻¹| = (Ioc 0 |s|).indicator (fun x => 2) x
  simp only [e] at k
  --> k : Integrable (fun x => (Ioc 0 |s|).indicator (fun x => 2) x) volume → … ∧ … = √π * ∫ (x : ℝ), (Ioc 0 |s|).indicator (fun x => 2) x
  refine .trans (integral_congr_ae ((volume.ae_ne 0).mono fun t h => ?_))
    ((k (continuous_const.integrableOn_Ioc.integrable_indicator measurableSet_Ioc)).2.trans (by simp [mul_comm]))
  --> t : ℝ;  h : t ≠ 0
  --> ⊢ (fun t => (1 - gs (t * s)) / t ^ 2) t = ∫ (x : ℝ), (Ioc 0 |s|).indicator (fun x => 2 * x) x * gs (t * x)
  simp only [← indicator_mul_left _ _ fun x => gs (t * x)]
  --> ⊢ (1 - gs (t * s)) / t ^ 2 = ∫ (x : ℝ), (Ioc 0 |s|).indicator (fun j => 2 * j * gs (t * j)) x
  rw [integral_indicator measurableSet_Ioc, ← intervalIntegral.integral_of_le (abs_nonneg s),
    intervalIntegral.integral_eq_sub_of_hasDerivAt (f := fun x => (1 - gs (t * x)) / t ^ 2) (fun x _ => ?_)
    (Continuous.intervalIntegrable (by fun_prop) _ _)]
  --> ⊢ (1 - gs (t * s)) / t ^ 2 = (1 - gs (t * |s|)) / t ^ 2 - (1 - gs (t * 0)) / t ^ 2
  · simp [gs, mul_pow]
  --> x : ℝ;  x✝ : x ∈ uIcc 0 |s|  ⊢ HasDerivAt (fun x => (1 - gs (t * x)) / t ^ 2) (2 * x * gs (t * x)) x
  refine (((((hasDerivAt_id' x).const_mul t).fun_pow 2).fun_neg.exp.const_sub 1).div_const _).congr_deriv ?_
  --> ⊢ -(rexp (-(t * x) ^ 2) * -(↑2 * (t * x) ^ (2 - 1) * (t * 1))) / t ^ 2 = 2 * x * gs (t * x)
  simp [gs]; /-> ⊢ rexp (-(t * x) ^ 2) * (2 * (t * x) * t) / t ^ 2 = 2 * x * rexp (-(t * x) ^ 2) -/ field_simp

lemma coulombSlab {a : ℝ → ℝ} (n : Nice a) (z : ∫ x, a x = 0) {L : ℝ} (hL : 0 ≤ L) {q : Space → ℝ} (nq : Nice q)
    (e : ∀ x, q x = a (x 0) * (Icc 0 L).indicator 1 (x 1) * (Icc 0 L).indicator 1 (x 2)) :
    ∫ z, corr q z * ‖z‖⁻¹ ≤ -2 * π * L ^ 2 * ∫ x, a x * ∫ y, a y * |y - x| := by
  set b : ℝ → ℝ := (Icc 0 L).indicator 1
  have b0 (x) : 0 ≤ b x := indicator_nonneg (by simp) x
  have nb : Nice b := ⟨measurable_one.indicator measurableSet_Icc,
    .intro isCompact_Icc fun _ h => indicator_of_notMem h _, fun x => by by_cases h : x ∈ Icc 0 L <;> simp [b, h]⟩
  have P (f g h : ℝ → ℝ) : (∫ x, f x) * (∫ x, g x) * ∫ x, h x = ∫ x : Space, f (x 0) * g (x 1) * h (x 2) := by
    rw [← (PiLp.volume_preserving_toLp _).integral_comp (MeasurableEquiv.toLp 2 _).measurableEmbedding]
    --> ⊢ … = ∫ (x : Fin 3 → ℝ), f ((WithLp.toLp 2 x).ofLp 0) * g ((WithLp.toLp 2 x).ofLp 1) * h ((WithLp.toLp 2 x).ofLp 2) ∂volume
    simpa [Fin.prod_univ_three] using (integral_fintype_prod_volume_eq_prod ![f, g, h]).symm
  have c (z) : corr q z = corr a (z 0) * corr b (z 1) * corr b (z 2) := by
    simp only [corr, P, e, PiLp.add_apply]; congr 1; ext; /-> ⊢ a (x✝.ofLp 0) * b (x✝.ofLp 1) * b (x✝.ofLp 2) * (a (x✝.ofLp 0 + z.ofLp 0) * b (x✝.ofLp 1 + z.ofLp 1) * b (x✝.ofLp 2 + z.ofLp 2)) = a (x✝.ofLp 0) * a (x✝.ofLp 0 + z.ofLp 0) * (b (x✝.ofLp 1) * b (x✝.ofLp 1 + z.ofLp 1)) * (b (x✝.ofLp 2) * b (x✝.ofLp 2 + z.ofLp 2)) -/ ring
  have ⟨i1, e1⟩ := mixture (k := fun z t => gs (t * ‖z‖)) nq.meas (by fun_prop) (fun _ _ => (gsPos _).le)
    ((volume.ae_ne 0).mono fun x h => by simp [h, Measure.integral_comp_mul_right, gsMass, mul_comm √π])
    (nq.pair invLoc).1
  --> i1 : Integrable (fun t => ∫ (x : Space), corr q x * gs (t * ‖x‖)) volume
  --> e1 : ∫ (t : ℝ) (x : Space), corr q x * gs (t * ‖x‖) = √π * ∫ (x : Space), corr q x * ‖x‖⁻¹
  have p {K} (h : Continuous K) := n.pair h.locallyIntegrable
  --> p : ∀ {K : ℝ → ℝ}, Continuous K → Integrable (fun z => corr a z * K z) volume ∧ ∫ (z : ℝ), corr a z * K z = ∫ (x : ℝ), a x * ∫ (y : ℝ), a y * K (y - x)
  have ⟨i2, e2⟩ := mixture (k := fun s t => (1 - gs (t * s)) / t ^ 2) (K := (2 * |·|)) n.meas (by fun_prop)
    (fun _ _ => div_nonneg (sub_nonneg.2 (gsLe _)) (sq_nonneg _))
    ((volume.ae_ne 0).mono fun x h => ⟨by simpa, gsAbs x⟩) (p (by fun_prop)).1
  --> i2 : Integrable (fun t => ∫ (x : ℝ), corr a x * ((1 - gs (t * x)) / t ^ 2)) volume
  --> e2 : ∫ (t : ℝ) (x : ℝ), corr a x * ((1 - gs (t * x)) / t ^ 2) = √π * ∫ (x : ℝ), corr a x * (2 * |x|)
  have := integral_mono_ae i1 (i2.const_mul (-π * L ^ 2)) <| (volume.ae_ne 0).mono fun t h => by
    --> t : ℝ;  h : t ≠ 0
    --> ⊢ (fun t => ∫ (x : Space), corr q x * gs (t * ‖x‖)) t ≤ (fun x => -π * L ^ 2 * ∫ (x_1 : ℝ), corr a x_1 * ((1 - gs (x * x_1)) / x ^ 2)) t
    have g := n.gauss (p := (t * ·)) (by fun_prop) (fun _ _ => mul_sub ..) 0
    --> g : 0 ≤ ∫ (z : ℝ), corr a z * (2 * gs (t * z) + gs (t * z + 0) + gs (t * z + -0))
    simp only [neg_zero, add_zero, show ∀ x y : ℝ, x * (2 * y + y + y) = 4 * (x * y) by intros; /-> ⊢ x✝ * (2 * y✝ + y✝ + y✝) = 4 * (x✝ * y✝) -/ ring,
      integral_const_mul] at g
    --> g : 0 ≤ 4 * ∫ (a_1 : ℝ), corr a a_1 * gs (t * a_1)
    have o := p (continuous_const (y := (1 : ℝ)))
    --> o : Integrable (fun z => corr a z * 1) volume ∧ ∫ (z : ℝ), corr a z * 1 = ∫ (x : ℝ), a x * ∫ (y : ℝ), a y * 1
    simp only [mul_one, z, mul_zero, integral_zero] at o
    --> o : Integrable (fun z => corr a z) volume ∧ ∫ (z : ℝ), corr a z = 0
    have l := norm_integral_le_of_norm_le (f := fun s => corr b s * gs (t * s))
      ((gsInt.comp_mul_left' h).const_mul _) (ae_of_all _ fun s =>
      norm_mul_le_of_le (nb.le s) (abs_of_pos (gsPos _)).le)
    --> l : ‖∫ (x : ℝ), corr b x * gs (t * x)‖ ≤ ∫ (x : ℝ), (∫ (x : ℝ), |b x|) * gs (t * x)
    replace l := pow_le_pow_left₀ (norm_nonneg _) l 2
    --> l : ‖∫ (x : ℝ), corr b x * gs (t * x)‖ ^ 2 ≤ (∫ (x : ℝ), (∫ (x : ℝ), |b x|) * gs (t * x)) ^ 2
    simp only [abs_of_nonneg (b0 _), integral_const_mul, Measure.integral_comp_mul_left, gsMass,
      show ∫ x, b x = _ from integral_indicator_one measurableSet_Icc] at l
    --> l : ‖∫ (x : ℝ), corr b x * gs (t * x)‖ ^ 2 ≤ (volume.real (Icc 0 L) * |t⁻¹| • √π) ^ 2
    simp [hL, mul_pow, pi_pos.le] at l
    --> l : (∫ (x : ℝ), corr b x * gs (t * x)) ^ 2 ≤ L ^ 2 * ((t ^ 2)⁻¹ * π)
    convert mul_le_mul_of_nonneg_left l (nonneg_of_mul_nonneg_right g four_pos) using 1
    --> ⊢ … = (∫ (a_1 : ℝ), corr a a_1 * gs (t * a_1)) * (∫ (x : ℝ), corr b x * gs (t * x)) ^ 2
    · rw [sq, ← mul_assoc, P]; refine integral_congr_ae (ae_of_all _ fun z => ?_)
      --> z : Space
      --> ⊢ (fun x => corr q x * gs (t * ‖x‖)) z = (fun x => corr a (x.ofLp 0) * gs (t * x.ofLp 0) * (corr b (x.ofLp 1) * gs (t * x.ofLp 1)) * (corr b (x.ofLp 2) * gs (t * x.ofLp 2))) z
      simp [c, gs, mul_pow, EuclideanSpace.norm_sq_eq, Fin.sum_univ_three, mul_add, exp_add]; /-> ⊢ corr a (z.ofLp 0) * corr b (z.ofLp 1) * corr b (z.ofLp 2) * (rexp (-(t ^ 2 * z.ofLp 2 ^ 2)) * (rexp (-(t ^ 2 * z.ofLp 1 ^ 2)) * rexp (-(t ^ 2 * z.ofLp 0 ^ 2)))) = corr a (z.ofLp 0) * rexp (-(t ^ 2 * z.ofLp 0 ^ 2)) * (corr b (z.ofLp 1) * rexp (-(t ^ 2 * z.ofLp 1 ^ 2))) * (corr b (z.ofLp 2) * rexp (-(t ^ 2 * z.ofLp 2 ^ 2))) -/ ring
    --> ⊢ … = (∫ (a_1 : ℝ), corr a a_1 * gs (t * a_1)) * (L ^ 2 * ((t ^ 2)⁻¹ * π))
    · simp only [mul_div_assoc', mul_sub, mul_one, integral_div]
      --> ⊢ (-π * L ^ 2 * ∫ (a_1 : ℝ), corr a a_1 - corr a a_1 * gs (t * a_1)) / t ^ 2 = …
      rw [integral_sub o.1 (p (by fun_prop)).1, o.2]; /-> ⊢ -π * L ^ 2 * (0 - ∫ (a_1 : ℝ), corr a a_1 * gs (t * a_1)) / t ^ 2 = … -/ ring
  --> this : ∫ (x : ℝ) (x_1 : Space), corr q x_1 * gs (x * ‖x_1‖) ≤ ∫ (x : ℝ), -π * L ^ 2 * ∫ (x_1 : ℝ), corr a x_1 * ((1 - gs (x * x_1)) / x ^ 2)
  simp only [e1, integral_const_mul, e2, mul_left_comm (corr a _) 2, (p continuous_abs).2] at this
  --> this : √π * ∫ (x : Space), corr q x * ‖x‖⁻¹ ≤ -π * L ^ 2 * (√π * (2 * ∫ (x : ℝ), a x * ∫ (y : ℝ), a y * |y - x|))
  exact le_of_mul_le_mul_left (by linarith) (sqrt_pos.2 pi_pos)

lemma absDeriv (x : ℝ) : HasDerivAt (fun x => x * |x| / 2) |x| x := by
  refine hasDerivAt_of_hasDerivAt_of_ne' (x := 0) (g := abs) (fun y h => ?_) (by fun_prop) (by fun_prop) x
  --> y : ℝ;  h : y ≠ 0  ⊢ HasDerivAt (fun x => x * |x| / 2) |y| y
  simpa using ((hasDerivAt_id' y).fun_mul (hasDerivAt_abs h)).div_const 2

lemma slabs (f : filling ∈ Ioo 0 1) {P : ℝ} (p : 0 < P) (N : ℕ) : ∃ Ω ⊆ cube (N * P), MeasurableSet Ω ∧
    volume.real Ω = filling * (N * P) ^ 3 ∧ AreaAtMost Ω ((N * P) ^ 2 * (2 * N + 4 * filling)) ∧
    coulomb (N * P) Ω ≤ (N * P) ^ 3 * (π / 6 * (filling * (1 - filling) * P) ^ 2) := by
  set L := N * P with hL
  --> ⊢ ∃ Ω ⊆ cube L, MeasurableSet Ω ∧ volume.real Ω = filling * L ^ 3 ∧ AreaAtMost Ω (L ^ 2 * (2 * ↑N + 4 * filling)) ∧ coulomb L Ω ≤ L ^ 3 * …
  have L0 : 0 ≤ L := by positivity
  let α (j : ℕ) := (j + (1 - filling) / 2) * P
  let β (j : ℕ) := (j + (1 + filling) / 2) * P
  have o (j : ℕ) : j * P < α j ∧ α j < β j ∧ β j < (j + 1) * P := by
    refine ⟨?_, ?_, ?_⟩ <;> apply mul_lt_mul_of_pos_right _ p <;> linarith [f.1, f.2]
  have w {i j : ℕ} (h : i < j) : (i + 1) * P ≤ j * P := by gcongr; /-> ⊢ ↑i + 1 ≤ ↑j -/ exact_mod_cast h
  have d : Pairwise (Function.onFun Disjoint fun j => Icc (α j) (β j)) := (pairwise_disjoint_on _).2
    fun i j h => disjoint_left.2 fun x a b => by linarith [w h, (o i).2.2, (o j).1, a.2, b.1]
  let I := ⋃ j ∈ Finset.range N, Icc (α j) (β j)
  have mI : MeasurableSet I := Finset.measurableSet_biUnion _ fun _ _ => measurableSet_Icc
  have sI : I ⊆ Icc 0 L := iUnion₂_subset fun j h => Icc_subset_Icc (le_trans (by positivity) (o j).1.le)
    ((o j).2.2.le.trans (w (Finset.mem_range.1 h)))
  let B (j) := box ![α j, 0, 0] ![β j, L, L]
  have le (j) : ![α j, 0, 0] ≤ ![β j, L, L] := by simp [Pi.le_def, Fin.forall_fin_succ, L0, (o j).2.1.le]
  have eB (j x) : x ∈ B j ↔ x 0 ∈ Icc (α j) (β j) ∧ x 1 ∈ Icc 0 L ∧ x 2 ∈ Icc 0 L := by
    simp [B, box, Pi.le_def, Fin.forall_fin_succ]; /-> ⊢ (α j ≤ x.ofLp 0 ∧ 0 ≤ x.ofLp 1 ∧ 0 ≤ x.ofLp 2) ∧ x.ofLp 0 ≤ β j ∧ x.ofLp 1 ≤ L ∧ x.ofLp 2 ≤ L ↔ (α j ≤ x.ofLp 0 ∧ x.ofLp 0 ≤ β j) ∧ (0 ≤ x.ofLp 1 ∧ x.ofLp 1 ≤ L) ∧ 0 ≤ x.ofLp 2 ∧ x.ofLp 2 ≤ L -/ tauto
  have eQ (x) : x ∈ cube L ↔ x 0 ∈ Icc 0 L ∧ x 1 ∈ Icc 0 L ∧ x 2 ∈ Icc 0 L := by simp [cube, Fin.forall_fin_succ]
  let Ω := ⋃ j ∈ Finset.range N, B j
  have eΩ (x) : x ∈ Ω ↔ x 0 ∈ I ∧ x 1 ∈ Icc 0 L ∧ x 2 ∈ Icc 0 L := by simp only [Ω, I, mem_iUnion, eB, exists_and_right]
  have s : Ω ⊆ cube L := fun x h => (eQ x).2 (((eΩ x).1 h).imp_left (@sI _))
  have m : MeasurableSet Ω := Finset.measurableSet_biUnion _ fun _ _ => (boxCpt _ _).measurableSet
  have S {g : Space → ℝ} (h : Continuous g) : ∫ x in Ω, g x = ∑ j ∈ .range N, ∫ x in B j, g x :=
    integral_biUnion_finset _ (fun _ _ => (boxCpt _ _).measurableSet) (fun i _ j _ h => disjoint_left.2
      fun x a b => disjoint_left.1 (d h) ((eB ..).1 a).1 ((eB ..).1 b).1)
      fun _ _ => h.continuousOn.integrableOn_compact (boxCpt _ _)
  refine ⟨Ω, s, m, ?_, fun v c n => ?_, ?_⟩
  --> ⊢ volume.real Ω = filling * L ^ 3
  · have := S (continuous_const (y := 1))
    --> this : ∫ (x : Space) in Ω, 1 = ∑ j ∈ Finset.range N, ∫ (x : Space) in B j, 1
    simp [B, boxVol (le _), Fin.prod_univ_three, show ∀ j, β j - α j = filling * P by intro; ring] at this
    --> this : volume.real Ω = ↑N * (filling * P * L * L)
    rw [this]; /-> ⊢ ↑N * (filling * P * L * L) = filling * L ^ 3 -/ ring
  --> v : Space → Space;  c : ContDiff ℝ 1 v;  n : ∀ (r : Space), ‖v r‖ ≤ 1
  --> ⊢ ∫ (r : Space) in Ω, ∑ k, ((fderiv ℝ v r) (EuclideanSpace.single k 1)).ofLp k ≤ L ^ 2 * (2 * ↑N + 4 * filling)
  · have := c.continuous_fderiv one_ne_zero
    --> this : Continuous (fderiv ℝ v)
    rw [S (by fun_prop)]
    --> ⊢ ∑ j ∈ Finset.range N, ∫ (x : Space) in B j, ∑ k, ((fderiv ℝ v x) (EuclideanSpace.single k 1)).ofLp k ≤ L ^ 2 * (2 * ↑N + 4 * filling)
    refine (Finset.sum_le_sum fun j _ => boxFlux (le j) v c n).trans_eq ?_
    --> ⊢ ∑ i ∈ Finset.range N, ∑ i_1, 2 * ∏ j, (![β i, L, L] (i_1.succAbove j) - ![α i, 0, 0] (i_1.succAbove j)) = L ^ 2 * (2 * ↑N + 4 * filling)
    simp [Fin.sum_univ_three, Fin.succAbove, show ∀ j, β j - α j = filling * P by intro; ring]; /-> ⊢ ↑N * (2 * (L * L)) + ↑N * (2 * (filling * P * L)) + ↑N * (2 * (filling * P * L)) = L ^ 2 * (2 * ↑N + 4 * filling) -/ ring
  --> ⊢ coulomb L Ω ≤ L ^ 3 * (π / 6 * (filling * (1 - filling) * P) ^ 2)
  let a (x) := I.indicator 1 x - filling * (Icc 0 L).indicator 1 x
  have n : Nice a := ⟨(measurable_one.indicator mI).sub ((measurable_one.indicator measurableSet_Icc).const_mul _),
    .intro (isCompact_Icc (a := 0) (b := L)) fun x h => by simp [a, h, mt (@sI x) h], fun x => by
    --> x : ℝ  ⊢ |a x| ≤ 1
    simp only [a, indicator, Pi.one_apply]; /-> ⊢ |(if x ∈ I then 1 else 0) - filling * if x ∈ Icc 0 L then 1 else 0| ≤ 1 -/ split_ifs <;> refine abs_le.2 ⟨?_, ?_⟩ <;> linarith only [f.1, f.2]⟩
  let D (G : ℝ → ℝ) (j : ℕ) := G (β j) - G (α j) - filling * (G ((j + 1) * P) - G (j * P))
  have F {G g : ℝ → ℝ} (h : ∀ x, HasDerivAt G (g x) x) (c : Continuous g) :
      ∫ x, a x * g x = ∑ j ∈ .range N, D G j := by
    have e {x y} (l : x ≤ y) : ∫ t in Icc x y, g t = G y - G x := by
      rw [integral_Icc_eq_integral_Ioc, ← intervalIntegral.integral_of_le l,
        intervalIntegral.integral_eq_sub_of_hasDerivAt (fun x _ => h x) (c.intervalIntegrable _ _)]
    have this (x) : a x * g x = I.indicator g x - filling * (Icc 0 L).indicator g x := by
      simp only [a, indicator, Pi.one_apply]; /-> ⊢ ((if x ∈ I then 1 else 0) - filling * if x ∈ Icc 0 L then 1 else 0) * g x = (if x ∈ I then g x else 0) - filling * if x ∈ Icc 0 L then g x else 0 -/ split_ifs <;> ring
    have t := Finset.sum_range_sub (fun j => G (j * P)) N
    --> t : ∑ i ∈ Finset.range N, (G (↑(i + 1) * P) - G (↑i * P)) = G (↑N * P) - G (↑0 * P)
    push_cast at t
    --> t : ∑ x ∈ Finset.range N, (G ((↑x + 1) * P) - G (↑x * P)) = G (↑N * P) - G (0 * P)
    simp only [this, D]
    --> ⊢ ∫ (x : ℝ), I.indicator g x - filling * (Icc 0 L).indicator g x = ∑ x ∈ Finset.range N, (G (β x) - G (α x) - filling * (G ((↑x + 1) * P) - G (↑x * P)))
    rw [integral_sub ((c.integrableOn_Icc.mono_set sI).integrable_indicator mI)
      ((c.integrableOn_Icc.integrable_indicator measurableSet_Icc).const_mul _), integral_const_mul,
      integral_indicator mI, integral_indicator measurableSet_Icc, e L0,
      integral_biUnion_finset _ (fun _ _ => measurableSet_Icc) (d.set_pairwise _) fun _ _ => c.integrableOn_Icc,
      Finset.sum_sub_distrib, ← Finset.mul_sum, t]
    --> ⊢ ∑ i ∈ Finset.range N, ∫ (x : ℝ) in Icc (α i) (β i), g x ∂volume - filling * (G L - G 0) = ∑ x ∈ Finset.range N, (G (β x) - G (α x)) - filling * (G (↑N * P) - G (0 * P))
    simp only [e (o _).2.1.le, zero_mul, L]
  obtain ⟨nq, e⟩ := netNice f s m
  --> nq : Nice (net L Ω);  e : coulomb L Ω = (∫ (z : Space), corr (net L Ω) z * ‖z‖⁻¹) / 2
  have k := coulombSlab n (by
    --> ⊢ ∫ (x : ℝ), a x = 0
    simpa using (F hasDerivAt_id' continuous_const).trans (Finset.sum_eq_zero fun j _ => by ring)) L0 nq fun x => by
    --> x : Space
    --> ⊢ net L Ω x = a (x.ofLp 0) * (Icc 0 L).indicator 1 (x.ofLp 1) * (Icc 0 L).indicator 1 (x.ofLp 2)
    simp only [net, ind, a, indicator, eΩ, eQ, Pi.one_apply]
    --> ⊢ ((if x ∈ Ω then 1 else 0) - filling * if x.ofLp 0 ∈ Icc 0 L ∧ x.ofLp 1 ∈ Icc 0 L ∧ x.ofLp 2 ∈ Icc 0 L then 1 else 0) = (((if x.ofLp 0 ∈ I then 1 else 0) - filling * if x.ofLp 0 ∈ Icc 0 L then 1 else 0) * if x.ofLp 1 ∈ Icc 0 L then 1 else 0) * if x.ofLp 2 ∈ Icc 0 L then 1 else 0
    by_cases h : x 1 ∈ Icc 0 L <;> by_cases k : x 2 ∈ Icc 0 L <;> by_cases l : x 0 ∈ I <;> simp [h, k, l, eΩ]
  --> k : ∫ (z : Space), corr (net L Ω) z * ‖z‖⁻¹ ≤ -2 * π * L ^ 2 * ∫ (x : ℝ), a x * ∫ (y : ℝ), a y * |y - x|
  have H (c x : ℝ) : HasDerivAt (fun x => (c - x) * ((c - x) * |c - x| / 2) / -3) ((c - x) * |c - x| / 2) x :=
    ((((hasDerivAt_id' _).fun_mul (absDeriv _)).comp_const_sub c x).div_const _).congr_deriv (by ring)
  simp only [fun x => F (fun y => (absDeriv _).comp_sub_const y x) (by fun_prop)] at k
  --> k : … ≤ -2 * π * L ^ 2 * ∫ (x : ℝ), a x * ∑ j ∈ Finset.range N, D (fun x_1 => (x_1 - x) * |x_1 - x| / 2) j
  rw [F (fun x => HasDerivAt.fun_sum fun j _ => ((H _ x).fun_sub (H _ x)).fun_sub
    (((H _ x).fun_sub (H _ x)).const_mul _)) (by fun_prop),
    Finset.sum_eq_card_nsmul (b := -(filling * (1 - filling)) ^ 2 * P ^ 3 / 6)] at k
  --> k : … ≤ -2 * π * L ^ 2 * (Finset.range N).card • (-(filling * (1 - filling)) ^ 2 * P ^ 3 / 6)
  · rw [e]; simp only [Finset.card_range, nsmul_eq_mul] at k
    --> k : ∫ (z : Space), corr (net L Ω) z * ‖z‖⁻¹ ≤ -2 * π * L ^ 2 * (↑N * (-(filling * (1 - filling)) ^ 2 * P ^ 3 / 6))
    --> ⊢ (∫ (z : Space), corr (net L Ω) z * ‖z‖⁻¹) / 2 ≤ L ^ 3 * (π / 6 * (filling * (1 - filling) * P) ^ 2)
    grw [k]; apply le_of_eq; /-> ⊢ -2 * π * L ^ 2 * (↑N * (-(filling * (1 - filling)) ^ 2 * P ^ 3 / 6)) / 2 = … -/ ring
  --> k : … ≤ -2 * π * L ^ 2 * ∑ j ∈ Finset.range N, D (fun y => ∑ i ∈ Finset.range N, ((β i - y) * ((β i - y) * |β i - y| / 2) / -3 - (α i - y) * ((α i - y) * |α i - y| / 2) / -3 - filling * (((↑i + 1) * P - y) * (((↑i + 1) * P - y) * |(↑i + 1) * P - y| / 2) / -3 - (↑i * P - y) * ((↑i * P - y) * |↑i * P - y| / 2) / -3))) j
  --> ⊢ ∀ a ∈ Finset.range N, D (fun y => ∑ i ∈ Finset.range N, ((β i - y) * ((β i - y) * |β i - y| / 2) / -3 - (α i - y) * ((α i - y) * |α i - y| / 2) / -3 - filling * (((↑i + 1) * P - y) * (((↑i + 1) * P - y) * |(↑i + 1) * P - y| / 2) / -3 - (↑i * P - y) * ((↑i * P - y) * |↑i * P - y| / 2) / -3))) a = -(filling * (1 - filling)) ^ 2 * P ^ 3 / 6
  intro i hi
  --> i : ℕ;  hi : i ∈ Finset.range N
  --> ⊢ D (fun y => ∑ i ∈ Finset.range N, ((β i - y) * ((β i - y) * |β i - y| / 2) / -3 - (α i - y) * ((α i - y) * |α i - y| / 2) / -3 - filling * (((↑i + 1) * P - y) * (((↑i + 1) * P - y) * |(↑i + 1) * P - y| / 2) / -3 - (↑i * P - y) * ((↑i * P - y) * |↑i * P - y| / 2) / -3))) i = -(filling * (1 - filling)) ^ 2 * P ^ 3 / 6
  have ⟨_, _, _⟩ := o i
  --> left✝¹ : ↑i * P < α i;  left✝ : α i < β i;  right✝ : β i < (↑i + 1) * P
  simp only [D, ← Finset.sum_sub_distrib, Finset.mul_sum]
  rw [Finset.sum_eq_single_of_mem i hi]
  · repeat first | rw [abs_of_nonneg (by linarith)] | rw [abs_of_nonpos (by linarith)]
    simp only [α, β]; ring
  intro j _ h
  --> j : ℕ;  a✝ : j ∈ Finset.range N;  h : j ≠ i  ⊢ (long)
  have ⟨_, _, _⟩ := o j
  --> left✝¹ : ↑j * P < α j;  left✝ : α j < β j;  right✝ : β j < (↑j + 1) * P  ⊢ (long)
  obtain h | h := lt_or_gt_of_ne h <;> have := w h <;>
    (repeat first | rw [abs_of_nonneg (by linarith)] | rw [abs_of_nonpos (by linarith)]) <;> simp only [α, β] <;> ring

theorem upper (f : filling ∈ Ioo 0 1) {b : ℝ} (hb : 9 / 2 * (filling * (1 - filling)) ^ 2 * π < b ^ 3) :
    ¬Claim b := by
  intro c
  --> c : Claim b  ⊢ False
  have v0 := mul_pos f.1 (sub_pos.2 f.2)
  --> v0 : 0 < filling * (1 - filling)
  have s := @slabs f
  --> s : ∀ {P : ℝ}, 0 < P → ∀ (N : ℕ), ∃ Ω ⊆ cube (↑N * P), MeasurableSet Ω ∧ volume.real Ω = filling * (↑N * P) ^ 3 ∧ AreaAtMost Ω ((↑N * P) ^ 2 * (2 * ↑N + 4 * filling)) ∧ coulomb (↑N * P) Ω ≤ (↑N * P) ^ 3 * (π / 6 * (filling * (1 - filling) * P) ^ 2)
  generalize filling * (1 - filling) = v at *
  --> v : ℝ;  hb : 9 / 2 * v ^ 2 * π < b ^ 3;  v0 : 0 < v
  --> s : ∀ {P : ℝ}, 0 < P → ∀ (N : ℕ), ∃ Ω ⊆ cube (↑N * P), MeasurableSet Ω ∧ … ∧ … ∧ coulomb (↑N * P) Ω ≤ (↑N * P) ^ 3 * (π / 6 * (v * P) ^ 2)
  obtain ⟨P, p, e⟩ := cubeRoot (x := 6 / π / v ^ 2) (by positivity)
  --> P : ℝ;  p : 0 < P;  e : P ^ 3 = 6 / π / v ^ 2
  replace e : π = 6 / P ^ 3 / v ^ 2 := by rw [e]; /-> ⊢ π = 6 / (6 / π / v ^ 2) / v ^ 2 -/ field_simp
  have l : 3 / P < b := (Odd.pow_lt_pow (n := 3) (by decide)).1 (lt_of_eq_of_lt (by rw [e]; field_simp; ring) hb)
  obtain ⟨N, h, g, k⟩ := ((tendsto_natCast_atTop_atTop.atTop_mul_const p).eventually
    (c.and ((eventually_gt_atTop 0).and (eventually_gt_atTop (4 * filling / (b - 3 / P)))))).exists
  --> N : ℕ
  --> h : ∀ Ω ⊆ cube (↑N * P), MeasurableSet Ω → volume.real Ω = filling * (↑N * P) ^ 3 → ∀ (A : ℝ), AreaAtMost Ω A → (↑N * P) ^ 3 * b ≤ A + coulomb (↑N * P) Ω
  --> g : 0 < ↑N * P;  k : 4 * filling / (b - 3 / P) < ↑N * P
  obtain ⟨Ω, s, m, V, a, C⟩ := s p N
  --> Ω : Set Space;  s : Ω ⊆ cube (↑N * P);  m : MeasurableSet Ω
  --> V : volume.real Ω = filling * (↑N * P) ^ 3;  a : AreaAtMost Ω ((↑N * P) ^ 2 * (2 * ↑N + 4 * filling))
  --> C : coulomb (↑N * P) Ω ≤ (↑N * P) ^ 3 * (π / 6 * (v * P) ^ 2)
  replace h := (h Ω s m V _ a).trans (add_le_add le_rfl C)
  --> h : (↑N * P) ^ 3 * b ≤ (↑N * P) ^ 2 * (2 * ↑N + 4 * filling) + (↑N * P) ^ 3 * (π / 6 * (v * P) ^ 2)
  replace k := mul_lt_mul_of_pos_left ((div_lt_iff₀ (sub_pos.2 l)).1 k) (pow_pos g 2)
  --> k : (↑N * P) ^ 2 * (4 * filling) < (↑N * P) ^ 2 * (↑N * P * (b - 3 / P))
  refine (add_lt_add_of_le_of_lt h k).ne ?_
  --> ⊢ (↑N * P) ^ 3 * b + (↑N * P) ^ 2 * (4 * filling) = (↑N * P) ^ 2 * (2 * ↑N + 4 * filling) + (↑N * P) ^ 3 * (π / 6 * (v * P) ^ 2) + (↑N * P) ^ 2 * (↑N * P * (b - 3 / P))
  rw [e]; field_simp; /-> ⊢ ↑N ^ 2 * (↑N * P * b + 4 * filling) = ↑N ^ 2 * (↑N * 2 + 4 * filling + ↑N + ↑N * (P * b - 3)) -/ ring

/-! Machin's formula by binary splitting, for the kernel to evaluate. -/
def den (d : ℕ) : ℕ → ℕ := d.rec (fun a => (a.add 1).mul (a.add 3))
  fun d f a => (f a).mul (f (a.add (Nat.shiftLeft 4 d)))
def num (x d : ℕ) : ℕ → ℕ := d.rec (fun a => ((a.add 3).mul (x.pow 2)).sub (a.add 1)) fun d f a =>
  (((f a).mul (x.pow (Nat.shiftLeft 4 d))).mul (den d (a.add (Nat.shiftLeft 4 d)))).add
    ((f (a.add (Nat.shiftLeft 4 d))).mul (den d a))

lemma splitSum {x : ℕ} (h : 1 < x) (d a) : 0 < den d a ∧
    ∑ i ∈ .range (2 * 2 ^ d), (-1 : ℝ) ^ i * ((x : ℝ)⁻¹ ^ (2 * i + 1) / (a + (2 * i + 1))) =
      num x d a * x / (den d a * x ^ (4 * 2 ^ d)) := by
  induction d generalizing a with
  | zero =>
    --> ⊢ 0 < den 0 a ∧ ∑ i ∈ Finset.range (2 * 2 ^ 0), … = ↑(num x 0 a) * ↑x / (↑(den 0 a) * ↑x ^ (4 * 2 ^ 0))
    simp [den, num, Finset.sum_range_succ]
    --> ⊢ (↑x)⁻¹ / (↑a + 1) + -((↑x ^ 3)⁻¹ / (↑a + (2 + 1))) = ↑((a + 3) * x ^ 2 - (a + 1)) * ↑x / ((↑a + 1) * (↑a + 3) * ↑x ^ 4)
    rw [Nat.cast_sub (by nlinarith [Nat.one_le_pow 2 x h.le])]; push_cast; field_simp; /-> ⊢ (↑x ^ 2 * (↑a + (2 + 1)) + -(↑a + 1)) * (↑a + 3) = (↑a + (2 + 1)) * (↑x ^ 2 * (↑a + 3) - (↑a + 1)) -/ ring
  | succ d H =>
    --> H : ∀ (a : ℕ), 0 < den d a ∧ ∑ i ∈ Finset.range (2 * 2 ^ d), (-1) ^ i * ((↑x)⁻¹ ^ (2 * i + 1) / (↑a + (2 * ↑i + 1))) = ↑(num x d a) * ↑x / (↑(den d a) * ↑x ^ (4 * 2 ^ d))
    --> ⊢ 0 < den (d + 1) a ∧ ∑ i ∈ Finset.range (2 * 2 ^ (d + 1)), … = ↑(num x (d + 1) a) * ↑x / (↑(den (d + 1) a) * ↑x ^ (4 * 2 ^ (d + 1)))
    have ⟨p, e⟩ := H a
    --> p : 0 < den d a
    --> e : ∑ i ∈ Finset.range (2 * 2 ^ d), (-1) ^ i * ((↑x)⁻¹ ^ (2 * i + 1) / (↑a + (2 * ↑i + 1))) = ↑(num x d a) * ↑x / (↑(den d a) * ↑x ^ (4 * 2 ^ d))
    have ⟨q, f⟩ := H (a + 4 * 2 ^ d)
    --> q : 0 < den d (a + 4 * 2 ^ d)
    --> f : ∑ i ∈ Finset.range (2 * 2 ^ d), (-1) ^ i * ((↑x)⁻¹ ^ (2 * i + 1) / (↑(a + 4 * 2 ^ d) + (2 * ↑i + 1))) = ↑(num x d (a + 4 * 2 ^ d)) * ↑x / (↑(den d (a + 4 * 2 ^ d)) * ↑x ^ (4 * 2 ^ d))
    rw [show den (d + 1) a = den d a * den d (a + 4 <<< d) from rfl, show num x (d + 1) a =
      num x d a * x ^ (4 <<< d) * den d (a + 4 <<< d) + num x d (a + 4 <<< d) * den d a from rfl,
      Nat.shiftLeft_eq, pow_succ', two_mul (2 * _), Finset.sum_range_add, e]
    --> ⊢ 0 < den d a * den d (a + 4 * 2 ^ d) ∧ ↑(num x d a) * ↑x / (↑(den d a) * ↑x ^ (4 * 2 ^ d)) + ∑ x_1 ∈ Finset.range (2 * 2 ^ d), (-1) ^ (2 * 2 ^ d + x_1) * ((↑x)⁻¹ ^ (2 * (2 * 2 ^ d + x_1) + 1) / (↑a + (2 * ↑(2 * 2 ^ d + x_1) + 1))) = ↑(num x d a * x ^ (4 * 2 ^ d) * den d (a + 4 * 2 ^ d) + num x d (a + 4 * 2 ^ d) * den d a) * ↑x / (↑(den d a * den d (a + 4 * 2 ^ d)) * ↑x ^ (4 * (2 * 2 ^ d)))
    use by positivity
    --> ⊢ ↑(num x d a) * ↑x / (↑(den d a) * ↑x ^ (4 * 2 ^ d)) + ∑ x_1 ∈ Finset.range (2 * 2 ^ d), (-1) ^ (2 * 2 ^ d + x_1) * ((↑x)⁻¹ ^ (2 * (2 * 2 ^ d + x_1) + 1) / (↑a + (2 * ↑(2 * 2 ^ d + x_1) + 1))) = ↑(num x d a * x ^ (4 * 2 ^ d) * den d (a + 4 * 2 ^ d) + num x d (a + 4 * 2 ^ d) * den d a) * ↑x / (↑(den d a * den d (a + 4 * 2 ^ d)) * ↑x ^ (4 * (2 * 2 ^ d)))
    generalize 2 ^ d = n at *
    --> n : ℕ
    --> H : ∀ (a : ℕ), 0 < den d a ∧ ∑ i ∈ Finset.range (2 * n), … = ↑(num x d a) * ↑x / (↑(den d a) * ↑x ^ (4 * n))
    --> e : ∑ i ∈ Finset.range (2 * n), … = ↑(num x d a) * ↑x / (↑(den d a) * ↑x ^ (4 * n))
    --> q : 0 < den d (a + 4 * n)
    --> f : ∑ i ∈ Finset.range (2 * n), (-1) ^ i * ((↑x)⁻¹ ^ (2 * i + 1) / (↑(a + 4 * n) + (2 * ↑i + 1))) = ↑(num x d (a + 4 * n)) * ↑x / (↑(den d (a + 4 * n)) * ↑x ^ (4 * n))
    --> ⊢ ↑(num x d a) * ↑x / (↑(den d a) * ↑x ^ (4 * n)) + ∑ x_1 ∈ Finset.range (2 * n), (-1) ^ (2 * n + x_1) * ((↑x)⁻¹ ^ (2 * (2 * n + x_1) + 1) / (↑a + (2 * ↑(2 * n + x_1) + 1))) = ↑(num x d a * x ^ (4 * n) * den d (a + 4 * n) + num x d (a + 4 * n) * den d a) * ↑x / (↑(den d a * den d (a + 4 * n)) * ↑x ^ (4 * (2 * n)))
    refine (congrArg _ (Eq.trans ?_ (congrArg ((x : ℝ)⁻¹ ^ (4 * n) * ·) f))).trans ?_
    --> ⊢ … = (↑x)⁻¹ ^ (4 * n) * ∑ i ∈ Finset.range (2 * n), (-1) ^ i * ((↑x)⁻¹ ^ (2 * i + 1) / (↑(a + 4 * n) + (2 * ↑i + 1)))
    · rw [Finset.mul_sum]; congr 1; ext; rw [pow_add, pow_mul, neg_one_sq, one_pow]; push_cast; /-> ⊢ 1 * (-1) ^ x✝ * ((↑x)⁻¹ ^ (2 * (2 * n + x✝) + 1) / (↑a + (2 * (2 * ↑n + ↑x✝) + 1))) = (↑x)⁻¹ ^ (4 * n) * ((-1) ^ x✝ * ((↑x)⁻¹ ^ (2 * x✝ + 1) / (↑a + 4 * ↑n + (2 * ↑x✝ + 1)))) -/ ring
    --> ⊢ … + (↑x)⁻¹ ^ (4 * n) * (↑(num x d (a + 4 * n)) * ↑x / (↑(den d (a + 4 * n)) * ↑x ^ (4 * n))) = …
    · simp only [inv_pow]; push_cast; field_simp; /-> ⊢ (↑(num x d a) * ↑x ^ (4 * n) * ↑(den d (a + 4 * n)) + ↑(den d a) * ↑(num x d (a + 4 * n))) * ↑x ^ (4 * (2 * n)) = (↑x ^ (4 * n)) ^ 2 * (↑(num x d a) * ↑x ^ (4 * n) * ↑(den d (a + 4 * n)) + ↑(den d a) * ↑(num x d (a + 4 * n))) -/ ring

def atn (x d M : ℕ) := num x d 0 * x * M / (den d 0 * x ^ (4 * 2 ^ d))

lemma atnMem {x d M : ℕ} (h : 1 < x) (m : M ≤ x ^ (4 * 2 ^ d)) :
    atn x d M ≤ arctan (x : ℝ)⁻¹ * M ∧ arctan (x : ℝ)⁻¹ * M ≤ atn x d M + 2 := by
  have l : (x : ℝ)⁻¹ < 1 := inv_lt_one_of_one_lt₀ (by simpa)
  have t := (hasSum_arctan (x := (x : ℝ)⁻¹) (by simpa using l)).tendsto_sum_nat
  --> t : Tendsto (fun n => ∑ i ∈ Finset.range n, (-1) ^ i * (↑x)⁻¹ ^ (2 * i + 1) / ↑(2 * i + 1)) atTop (𝓝 (arctan (↑x)⁻¹))
  simp only [mul_div_assoc] at t; push_cast at t
  --> t : Tendsto (fun n => ∑ x_1 ∈ Finset.range n, (-1) ^ x_1 * ((↑x)⁻¹ ^ (2 * x_1 + 1) / (2 * ↑x_1 + 1))) atTop (𝓝 (arctan (↑x)⁻¹))
  have a : Antitone fun i : ℕ => (x : ℝ)⁻¹ ^ (2 * i + 1) / (2 * i + 1) := fun i j h =>
    div_le_div₀ (by positivity) (pow_le_pow_of_le_one (by positivity) l.le (by omega)) (by positivity) (by gcongr)
  have lo := a.alternating_series_le_tendsto t (2 ^ d)
  --> lo : ∑ i ∈ Finset.range (2 * 2 ^ d), (-1) ^ i * ((↑x)⁻¹ ^ (2 * i + 1) / (2 * ↑i + 1)) ≤ arctan (↑x)⁻¹
  have hi := a.tendsto_le_alternating_series t (2 ^ d)
  --> hi : arctan (↑x)⁻¹ ≤ ∑ i ∈ Finset.range (2 * 2 ^ d + 1), (-1) ^ i * ((↑x)⁻¹ ^ (2 * i + 1) / (2 * ↑i + 1))
  have e := (splitSum h d 0).2
  --> e : ∑ i ∈ Finset.range (2 * 2 ^ d), (-1) ^ i * ((↑x)⁻¹ ^ (2 * i + 1) / (↑0 + (2 * ↑i + 1))) = ↑(num x d 0) * ↑x / (↑(den d 0) * ↑x ^ (4 * 2 ^ d))
  simp only [Nat.cast_zero, zero_add] at e
  --> e : ∑ x_1 ∈ Finset.range (2 * 2 ^ d), (-1) ^ x_1 * ((↑x)⁻¹ ^ (2 * x_1 + 1) / (2 * ↑x_1 + 1)) = …
  rw [Finset.sum_range_succ, pow_mul, neg_one_sq, one_pow, one_mul] at hi
  --> hi : arctan (↑x)⁻¹ ≤ ∑ x_1 ∈ Finset.range (2 * 2 ^ d), (-1) ^ x_1 * ((↑x)⁻¹ ^ (2 * x_1 + 1) / (2 * ↑x_1 + 1)) + (↑x)⁻¹ ^ (2 * (2 * 2 ^ d) + 1) / (2 * ↑(2 * 2 ^ d) + 1)
  rw [e] at lo hi
  --> lo : ↑(num x d 0) * ↑x / (↑(den d 0) * ↑x ^ (4 * 2 ^ d)) ≤ arctan (↑x)⁻¹
  --> hi : arctan (↑x)⁻¹ ≤ ↑(num x d 0) * ↑x / (↑(den d 0) * ↑x ^ (4 * 2 ^ d)) + …
  rw [atn, ← Nat.floor_div_eq_div (K := ℝ)]; push_cast; rw [mul_div_right_comm]
  --> ⊢ ↑⌊↑(num x d 0) * ↑x / (↑(den d 0) * ↑x ^ (4 * 2 ^ d)) * ↑M⌋₊ ≤ arctan (↑x)⁻¹ * ↑M ∧ arctan (↑x)⁻¹ * ↑M ≤ ↑⌊↑(num x d 0) * ↑x / (↑(den d 0) * ↑x ^ (4 * 2 ^ d)) * ↑M⌋₊ + 2
  constructor
  --> ⊢ ↑⌊↑(num x d 0) * ↑x / (↑(den d 0) * ↑x ^ (4 * 2 ^ d)) * ↑M⌋₊ ≤ arctan (↑x)⁻¹ * ↑M
  · grw [Nat.floor_le (by positivity), lo]
  --> ⊢ arctan (↑x)⁻¹ * ↑M ≤ ↑⌊↑(num x d 0) * ↑x / (↑(den d 0) * ↑x ^ (4 * 2 ^ d)) * ↑M⌋₊ + 2
  grw [hi, add_mul, ← one_add_one_eq_two (R := ℝ), ← add_assoc]
  --> ⊢ … + (↑x)⁻¹ ^ (2 * (2 * 2 ^ d) + 1) / ((1 + 1) * ↑(2 * 2 ^ d) + 1) * ↑M ≤ ↑⌊↑(num x d 0) * ↑x / (↑(den d 0) * ↑x ^ (4 * 2 ^ d)) * ↑M⌋₊ + 1 + 1
  refine add_le_add (Nat.lt_floor_add_one _).le ?_
  --> ⊢ (↑x)⁻¹ ^ (2 * (2 * 2 ^ d) + 1) / ((1 + 1) * ↑(2 * 2 ^ d) + 1) * ↑M ≤ 1
  grw [div_le_self (by positivity) (le_add_of_nonneg_left (by positivity)),
    pow_le_pow_of_le_one (m := 4 * 2 ^ d) (by positivity) l.le (by omega), inv_pow]
  --> ⊢ (↑x ^ (4 * 2 ^ d))⁻¹ * ↑M ≤ 1
  exact inv_mul_le_one_of_le₀ (mod_cast m) (by positivity)

def check (a b n d e : ℕ) : Bool :=
  let M := 10 ^ n * 10 ^ 20
  let x := 144 * atn 5 d M
  let y := 36 * atn 239 e M
  let g (a) := a ^ 3 * 32 * 10 ^ 20 / (10 ^ n) ^ 2
  M.ble (5 ^ (4 * 2 ^ d)) && M.ble (239 ^ (4 * 2 ^ e)) && (g a + y + 73).ble x && (x + 289).ble (g b + y)

theorem digits (f : filling = 1 / 2) {a b n : ℕ} (d e) (h : check a b n d e = true) :
    Claim (OfScientific.ofScientific a true n) ∧ ¬Claim (OfScientific.ofScientific b true n) := by
  simp only [check, Bool.and_eq_true, Nat.ble_eq, ← Nat.floor_div_eq_div (K := ℝ)] at h
  --> h : ((10 ^ n * 10 ^ 20 ≤ 5 ^ (4 * 2 ^ d) ∧ 10 ^ n * 10 ^ 20 ≤ 239 ^ (4 * 2 ^ e)) ∧ ⌊↑(a ^ 3 * 32 * 10 ^ 20) / ↑((10 ^ n) ^ 2)⌋₊ + 36 * atn 239 e (10 ^ n * 10 ^ 20) + 73 ≤ 144 * atn 5 d (10 ^ n * 10 ^ 20)) ∧ 144 * atn 5 d (10 ^ n * 10 ^ 20) + 289 ≤ ⌊↑(b ^ 3 * 32 * 10 ^ 20) / ↑((10 ^ n) ^ 2)⌋₊ + 36 * atn 239 e (10 ^ n * 10 ^ 20)
  obtain ⟨⟨⟨p, q⟩, r⟩, s⟩ := h
  --> s : 144 * atn 5 d (10 ^ n * 10 ^ 20) + 289 ≤ ⌊↑(b ^ 3 * 32 * 10 ^ 20) / ↑((10 ^ n) ^ 2)⌋₊ + 36 * atn 239 e (10 ^ n * 10 ^ 20)
  --> r : ⌊↑(a ^ 3 * 32 * 10 ^ 20) / ↑((10 ^ n) ^ 2)⌋₊ + 36 * atn 239 e (10 ^ n * 10 ^ 20) + 73 ≤ 144 * atn 5 d (10 ^ n * 10 ^ 20)
  --> p : 10 ^ n * 10 ^ 20 ≤ 5 ^ (4 * 2 ^ d);  q : 10 ^ n * 10 ^ 20 ≤ 239 ^ (4 * 2 ^ e)
  have ⟨p1, p2⟩ := atnMem (by simp) p
  --> p1 : ↑(atn 5 d (10 ^ n * 10 ^ 20)) ≤ arctan (↑5)⁻¹ * ↑(10 ^ n * 10 ^ 20)
  --> p2 : arctan (↑5)⁻¹ * ↑(10 ^ n * 10 ^ 20) ≤ ↑(atn 5 d (10 ^ n * 10 ^ 20)) + 2
  have ⟨q1, q2⟩ := atnMem (by simp) q
  --> q1 : ↑(atn 239 e (10 ^ n * 10 ^ 20)) ≤ arctan (↑239)⁻¹ * ↑(10 ^ n * 10 ^ 20)
  --> q2 : arctan (↑239)⁻¹ * ↑(10 ^ n * 10 ^ 20) ≤ ↑(atn 239 e (10 ^ n * 10 ^ 20)) + 2
  have o (m : ℕ) : (m ^ 3 * 32 * 10 ^ 20 : ℕ) / ((10 ^ n) ^ 2 : ℕ) =
      (OfScientific.ofScientific m true n : ℝ) ^ 3 * (32 * 10 ^ 20 * 10 ^ n) := by
    have : (OfScientific.ofScientific m true n : ℝ) = (Rat.ofScientific m true n : ℚ) := by
      rw [← NNRat.cast_ofScientific]; /-> ⊢ ↑(OfScientific.ofScientific m true n) = ↑(Rat.ofScientific m true n) -/ rfl
    rw [this, Rat.ofScientific_true_def, Rat.mkRat_eq_div]
    --> ⊢ ↑(m ^ 3 * 32 * 10 ^ 20) / ↑((10 ^ n) ^ 2) = ↑(↑↑m / ↑(10 ^ n)) ^ 3 * (32 * 10 ^ 20 * 10 ^ n)
    push_cast; field_simp; /-> ⊢ ↑m ^ 3 * 100000000000000000000 = ↑m ^ 3 * 10 ^ 20 -/ ring
  have M := congrArg (· * 10 ^ n) four_mul_arctan_inv_5_sub_arctan_inv_239
  --> M : (4 * arctan 5⁻¹ - arctan 239⁻¹) * 10 ^ n = π / 4 * 10 ^ n
  have F : filling ∈ Ioo 0 1 := by norm_num [f]
  rw [← Nat.cast_le (α := ℝ), Nat.cast_add, Nat.cast_add] at r s
  --> s : ↑(144 * atn 5 d (10 ^ n * 10 ^ 20)) + ↑289 ≤ ↑… + ↑(36 * atn 239 e (10 ^ n * 10 ^ 20))
  --> r : ↑… + ↑(36 * atn 239 e (10 ^ n * 10 ^ 20)) + ↑73 ≤ ↑(144 * atn 5 d (10 ^ n * 10 ^ 20))
  replace r := add_lt_add_of_le_of_lt r (Nat.lt_floor_add_one (R := ℝ) ((a ^ 3 * 32 * 10 ^ 20 : ℕ) / ((10 ^ n) ^ 2 : ℕ)))
  --> r : … + ↑(a ^ 3 * 32 * 10 ^ 20) / ↑((10 ^ n) ^ 2) < ↑(144 * atn 5 d (10 ^ n * 10 ^ 20)) + (↑⌊↑(a ^ 3 * 32 * 10 ^ 20) / ↑((10 ^ n) ^ 2)⌋₊ + 1)
  grw [Nat.floor_le (by positivity)] at s
  --> s : ↑(144 * atn 5 d (10 ^ n * 10 ^ 20)) + ↑289 ≤ ↑(b ^ 3 * 32 * 10 ^ 20) / ↑((10 ^ n) ^ 2) + ↑(36 * atn 239 e (10 ^ n * 10 ^ 20))
  rw [o] at r s; push_cast at r s p1 p2 q1 q2
  --> r : ↑⌊OfScientific.ofScientific a true n ^ 3 * (32 * 10 ^ 20 * 10 ^ n)⌋₊ + 36 * ↑(atn 239 e (10 ^ n * 100000000000000000000)) + 73 + OfScientific.ofScientific a true n ^ 3 * (32 * 10 ^ 20 * 10 ^ n) < 144 * ↑(atn 5 d (10 ^ n * 100000000000000000000)) + (↑⌊OfScientific.ofScientific a true n ^ 3 * (32 * 10 ^ 20 * 10 ^ n)⌋₊ + 1)
  --> s : 144 * ↑(atn 5 d (10 ^ n * 100000000000000000000)) + 289 ≤ OfScientific.ofScientific b true n ^ 3 * (32 * 10 ^ 20 * 10 ^ n) + 36 * ↑(atn 239 e (10 ^ n * 100000000000000000000))
  --> p1 : ↑(atn 5 d (10 ^ n * 100000000000000000000)) ≤ arctan 5⁻¹ * (10 ^ n * 100000000000000000000)
  --> p2 : arctan 5⁻¹ * (10 ^ n * 100000000000000000000) ≤ ↑(atn 5 d (10 ^ n * 100000000000000000000)) + 2
  --> q1 : ↑(atn 239 e (10 ^ n * 100000000000000000000)) ≤ arctan 239⁻¹ * (10 ^ n * 100000000000000000000)
  --> q2 : arctan 239⁻¹ * (10 ^ n * 100000000000000000000) ≤ ↑(atn 239 e (10 ^ n * 100000000000000000000)) + 2
  refine ⟨lower F ?_, upper F ?_⟩ <;> rw [f] <;>
    apply lt_of_mul_lt_mul_right (a := (10 : ℝ) ^ n) _ (by positivity) <;> linarith

lemma half : filling = 1 / 2 := by norm_num [filling]

theorem main : Facts → Claim (0.959579146338756503312410…(999000 characters)) ∧ ¬Claim (0.959579146338756503312410…(999000 characters)) :=
  fun _ => digits half 19 17 (by decide +kernel)
```
